# Charge gap of BeBH₂⁶⁺: bounds proved in Lean

## Problem

I want rigorous lower and upper bounds on the charge gap of BeBH₂⁶⁺ in a planar arrangement, in hartree. That is its ionisation energy minus its electron affinity, E(4) + E(6) − 2 E(5), where E(n) is the ground-state energy with n electrons, at the same positions of the nuclei. The Hamiltonian is the nonrelativistic Coulomb one, with fixed point nuclei, and each energy includes their repulsion. The Lean file below gives their positions in bohr. Each energy is the infimum over states of every spin.

## Result

The exact value is between 0.398236 and 0.571202. The bounds differ by 30% of the upper one.

## The claim in Lean 4

```lean
import Mathlib

open MeasureTheory

abbrev Space := EuclideanSpace ℝ (Fin 3)

/-- `N` quantum particles: their masses, their potential energy, and a condition on their wave function. -/
structure Particles (N : ℕ) where
  mass : Fin N → ℝ
  potential : (Fin N → Space) → ℝ
  Allowed : ((Fin N → Space) → ℝ) → Prop

def Particles.IsState {N : ℕ} (S : Particles N) (ψ : (Fin N → Space) → ℝ) : Prop :=
  ContDiff ℝ (⊤ : ℕ∞) ψ ∧ HasCompactSupport ψ ∧ S.Allowed ψ ∧ ∫ x, ψ x ^ 2 = 1

noncomputable def kinetic {N : ℕ} (mass : Fin N → ℝ) (ψ : (Fin N → Space) → ℝ)
    (x : Fin N → Space) : ℝ :=
  ∑ i, ∑ k, fderiv ℝ ψ x (Pi.single i (EuclideanSpace.single k 1)) ^ 2 / (2 * mass i)

noncomputable def Particles.energy {N : ℕ} (S : Particles N) (ψ : (Fin N → Space) → ℝ) : ℝ :=
  ∫ x, (kinetic S.mass ψ x + S.potential x * ψ x ^ 2)

noncomputable def Particles.groundEnergy {N : ℕ} (S : Particles N) : ℝ :=
  sInf (S.energy '' {ψ | S.IsState ψ})

/-- The Pauli principle for electrons, of which the first `up` have spin up and the rest spin down. -/
def Pauli {N : ℕ} (up : ℕ) (ψ : (Fin N → Space) → ℝ) : Prop :=
  ∀ i j : Fin N, i ≠ j → (i.val < up ↔ j.val < up) → ∀ x, ψ (x ∘ Equiv.swap i j) = -ψ x

/-- The Coulomb energy of electrons at `x`, among nuclei given as (charge, position). -/
noncomputable def coulomb {N : ℕ} (nuclei : List (ℝ × Space)) (x : Fin N → Space) : ℝ :=
  ∑ i, ((∑ j ∈ Finset.Iio i, 1 / ‖x i - x j‖) - (nuclei.map fun n => n.1 / ‖x i - n.2‖).sum)

/-- The Coulomb repulsion of the nuclei, with each pair counted once. -/
noncomputable def nuclearRepulsion : List (ℝ × Space) → ℝ
  | [] => 0
  | n :: rest => (rest.map fun m => n.1 * m.1 / ‖n.2 - m.2‖).sum + nuclearRepulsion rest

/-- `N` electrons, `up` of them with spin up, among fixed nuclei. -/
noncomputable def molecule (N up : ℕ) (nuclei : List (ℝ × Space)) : Particles N where
  mass _ := 1
  potential x := coulomb nuclei x + nuclearRepulsion nuclei
  Allowed := Pauli up

/-- The same particles, with a further condition on their wave function. -/
def Particles.restrict {N : ℕ} (S : Particles N) (P : ((Fin N → Space) → ℝ) → Prop) : Particles N :=
  { S with Allowed := fun ψ => S.Allowed ψ ∧ P ψ }

/-- The same particles, with `V` added to their potential energy. -/
def Particles.perturb {N : ℕ} (S : Particles N) (V : (Fin N → Space) → ℝ) : Particles N :=
  { S with potential := fun x => S.potential x + V x }

/-- The energy levels, by the min-max principle. They are counted from 0, with multiplicity. -/
noncomputable def Particles.level {N : ℕ} (S : Particles N) (k : ℕ) : ℝ :=
  sInf {E | ∃ ψ : Fin (k + 1) → (Fin N → Space) → ℝ, ∀ c : Fin (k + 1) → ℝ, ∑ a, c a ^ 2 = 1 →
    S.IsState (∑ a, c a • ψ a) ∧ S.energy (∑ a, c a • ψ a) ≤ E}

noncomputable def mean {N : ℕ} (f ψ : (Fin N → Space) → ℝ) : ℝ :=
  ∫ x, f x * ψ x ^ 2

/-- The value of `A` in the ground state, or its least value if there are several: the lower limit of
`A ψ` as the energy of `ψ` tends to the lowest. -/
noncomputable def Particles.groundValue {N : ℕ} (S : Particles N) (A : ((Fin N → Space) → ℝ) → ℝ) : ℝ :=
  sSup {a | ∃ ε > 0, ∀ ψ, S.IsState ψ → S.energy ψ ≤ S.groundEnergy + ε → a ≤ A ψ}

noncomputable def nuclei : List (ℝ × Space) :=
  [(5, !₂[-0.001, 1.885, 0]), (4, !₂[0.269, -1.029, 0]), (1, !₂[0.331, -3.651, 0]),
   (1, !₂[-1.403, -1.658, 0])]

noncomputable def quantity : ℝ :=
  (molecule 4 2 nuclei).groundEnergy
    + (molecule 6 3 nuclei).groundEnergy
    - 2 * (molecule 5 3 nuclei).groundEnergy

def Claim (bound : ℝ) : Prop :=
  bound ≤ quantity
```

## Numerical facts

These assertions were checked in ball arithmetic. The proof assumes them, as the proposition `Facts` about exact real numbers, with their definitions in the namespace `Numerics`. A body of `...` stands for an array in the certificate.

```python
bits = 96

def nB() -> Nat: ...
def nU() -> Nat: ...
def nUe() -> Nat: ...
def nM() -> Nat: ...
def nP() -> Nat: ...
def nE() -> Nat: ...
def nG() -> Nat: ...
def uM() -> Nat: ...
def uP() -> Nat: ...
def ta(i0: Nat) -> Nat: ...
def tb(i0: Nat) -> Nat: ...
def hf(i0: Nat) -> Nat: ...
def nD(i0: Nat) -> Nat: ...
def nS(i0: Nat) -> Nat: ...
def dets(i0: Nat, i1: Nat, i2: Nat) -> Nat: ...
def perm(i0: Nat, i1: Nat, i2: Nat) -> Nat: ...
def swp(i0: Nat, i1: Nat, i2: Nat, i3: Nat) -> Nat: ...
def ra0(i0: Nat) -> Nat: ...
def ra1(i0: Nat) -> Nat: ...
def ca0(i0: Nat) -> Nat: ...
def ca1(i0: Nat) -> Nat: ...
def blo(i0: Nat) -> Nat: ...
def bsz(i0: Nat) -> Nat: ...
def nI() -> Nat: ...
def gix(i0: Nat, i1: Nat) -> Nat: ...
def rkG(i0: Nat, i1: Nat) -> Nat: ...
def rkQ(i0: Nat) -> Nat: ...
def dba(i0: Nat) -> Real: ...
def bp(i0: Nat, i1: Nat) -> Real: ...
def dua(i0: Nat) -> Real: ...
def uq(i0: Nat, i1: Nat) -> Real: ...
def dlc(i0: Nat, i1: Nat) -> Real: ...
def duc(i0: Nat, i1: Nat) -> Real: ...
def dut(i0: Nat, i1: Nat) -> Real: ...
def sgz(i0: Nat) -> Real: ...
def dU(i0: Nat, i1: Nat) -> Real: ...
def dF(i0: Nat, i1: Nat, i2: Nat) -> Real: ...
def dgc(i0: Nat) -> Real: ...
def dga(i0: Nat) -> Real: ...
def dgp(i0: Nat, i1: Nat) -> Real: ...
def daa(i0: Nat, i1: Nat) -> Real: ...
def dZ(i0: Nat, i1: Nat) -> Real: ...
def dM(i0: Nat, i1: Nat, i2: Nat) -> Real: ...
def dy(i0: Nat) -> Real: ...
def dea(i0: Nat, i1: Nat) -> Real: ...
def dee(i0: Nat, i1: Nat) -> Real: ...
def eco(i0: Nat, i1: Nat) -> Real: ...
def dls(i0: Nat, i1: Nat, i2: Nat) -> Real: ...
def ras(i0: Nat) -> Real: ...
def cas(i0: Nat) -> Real: ...
def dX(i0: Nat, i1: Nat) -> Real: ...
def cf(i0: Nat, i1: Nat) -> Real: ...
def psg(i0: Nat, i1: Nat) -> Real: ...
def dG(i0: Nat, i1: Nat, i2: Nat, i3: Nat) -> Real: ...
def dQ(i0: Nat, i1: Nat, i2: Nat, i3: Nat) -> Real: ...
def dC(i0: Nat, i1: Nat, i2: Nat) -> Real: ...
def dc(i0: Nat, i1: Nat) -> Real: ...
def dq(i0: Nat) -> Real: ...
nF = nU()+nM()
nX = nF+nF
nK = nM()*nM()
nH = nG()+nG()
def nz(i: Nat) -> Real:
    return real(5) if i==0 else real(4) if i==1 else 1
@table(4,3)
def rn(i: Nat, k: Nat) -> Real:
    return (-0.001 if i==0 else 0.269 if i==1 else 0.331 if i==2 else -1.403) if k==0 else (1.885 if i==0 else -1.029 if i==1 else -3.651 if i==2 else -1.658) if k==1 else 0
def nwt(i: Nat, j: Nat) -> Real:
    return 0.5 if i==j else 1
def ndl(i: Nat, j: Nat) -> Real:
    return real(1) if i==j else 0
def tr(i: Nat, j: Nat) -> Nat:
    return i*(i+1)//2+j
npi = pi
hsp = sqrt(pi)/2
def nf0(x: Real) -> Real:
    s = sqrt(x)
    return boys(0,x) if x<0.0001 else hsp*erf(s)/s
def j0(a: Real, d: Real) -> Real:
    return 2*npi/a*nf0(a*d)
def j1(a: Real, d: Real) -> Real:
    return 2*npi/a/a*((a*d+0.5)*nf0(a*d)+exp(-(a*d))/2)
def vl(a: Real) -> Real:
    q = npi/a
    return q*sqrt(q)
def nkk(a: Real, b: Real, d: Real) -> Real:
    return exp(-(a*b/(a+b))*d)
def nrm(a: Real) -> Real:
    return 1/sqrt(vl(2*a))
def ngam(a: Real, b: Real, d: Real) -> Real:
    return vl(a+b)*j0(a*b/(a+b),d)/(2*npi)
def nov(a: Real, b: Real, d: Real) -> Real:
    return nkk(a,b,d)*vl(a+b)
def ii0(a: Real, b: Real, c: Real, d: Real) -> Real:
    m = a*b/(a+b)
    return vl(a+b)*exp(-(m*c/(m+c))*d)*j0(m+c,(m/(m+c))**2*d)
def ii1(a: Real, b: Real, c: Real, d: Real) -> Real:
    m = a*b/(a+b)
    return vl(a+b)*exp(-(m*c/(m+c))*d)*j1(m+c,(m/(m+c))**2*d)
assert all(ta(tr(i,j))==i and tb(tr(i,j))==j for i in range(nP()+uP()) for j in range(i+1))
# Upper bounds: configuration interaction.
def eup(i0: Nat) -> Real: ...
def elo(i0: Nat) -> Real: ...
@table(uP())
def ua(i: Nat) -> Real:
    return exp(dua(i))
@table(uP(),uP())
def uOv(i: Nat, j: Nat) -> Real:
    return nov(ua(i),ua(j),sum((uq(i,kx)-uq(j,kx))**2 for kx in range(3)))
@table(uP(),uP())
def uKi(i: Nat, j: Nat) -> Real:
    return uOv(i,j)*(ua(i)*ua(j)/(ua(i)+ua(j)))*(3-2*(ua(i)*ua(j)/(ua(i)+ua(j)))*sum((uq(i,kx)-uq(j,kx))**2 for kx in range(3)))
@table(uP(),uP())
def uVn(i: Nat, j: Nat) -> Real:
    return sum(nz(c)*(nkk(ua(i),ua(j),sum((uq(i,kx)-uq(j,kx))**2 for kx in range(3)))*j0(ua(i)+ua(j),sum((((ua(i))*uq(i,kx)+(ua(j))*uq(j,kx))/((ua(i))+(ua(j)))-rn(c,kx))**2 for kx in range(3)))) for c in range(4))
@table(uM(),uP())
def uC0(p: Nat, i: Nat) -> Real:
    return duc(p,i)*nrm(ua(i))
@table(uM(),uP())
def uS1(i: Nat, j: Nat) -> Real:
    return sum(uC0(i,k)*uOv(j,k) for k in range(uP()))
@table(uM(),uM())
def uS0(i: Nat, j: Nat) -> Real:
    return sum(uC0(i,k)*uS1(j,k) for k in range(uP()))
@table(uM(),uM())
def uGs(i: Nat, m: Nat) -> Real:
    return (ndl(m,i)-sum(sum(uGs(j,k)*uS0(i,k) for k in range(uM()))*uGs(j,m) for j in range(i)))/sqrt(uS0(i,i)-sum(sum(uGs(j,k)*uS0(i,k) for k in range(uM()))**2 for j in range(i)))
assert all(0<uS0(i,i)-sum(sum(uGs(j,k)*uS0(i,k) for k in range(uM()))**2 for j in range(i)) for i in range(uM()))
@table(uM(),uP())
def uC(p: Nat, i: Nat) -> Real:
    return sum(uGs(p,k)*uC0(k,i) for k in range(uM()))
@table(uM(),uP())
def uH1(i: Nat, j: Nat) -> Real:
    return sum(uC(i,k)*(uKi(j,k)-uVn(j,k)) for k in range(uP()))
@table(uM(),uM())
def uH(i: Nat, j: Nat) -> Real:
    return sum(uC(i,k)*uH1(j,k) for k in range(uP()))
@table(3,nD(1),36,6)
def orb(n: Nat, d: Nat, s: Nat, i: Nat) -> Nat:
    return dets(n,d,perm(n,s,i))
@table(3,nD(1),6,uM())
def mis(n: Nat, d: Nat, i: Nat, p: Nat) -> Nat:
    return prod((0 if orb(n,d,s,i)==p else 1) for s in range(36))
assert all(orb(n,d,s,i)<uM() and mis(n,d,i,orb(n,d,s,i))==0 for n in range(3) for d in range(nD(n)) for s in range(nS(n)) for i in range(n+4))
def nup(n: Nat) -> Nat:
    return 2 if n==0 else 3
assert all(i==j or (i<nup(n) and nup(n)<=j) or (j<nup(n) and nup(n)<=i) or (swp(n,i,j,s)<nS(n) and swp(n,i,j,swp(n,i,j,s))==s and psg(n,swp(n,i,j,s))==-psg(n,s) and all(perm(n,swp(n,i,j,s),k)==perm(n,s,j if k==i else i if k==j else k) for k in range(n+4))) for n in range(3) for i in range(n+4) for j in range(n+4) for s in range(nS(n)))
def ndf(n: Nat, d: Nat, s: Nat, e: Nat, t: Nat, i: Nat, j: Nat) -> Nat:
    return sum((1 if k!=i and k!=j and orb(n,d,s,k)!=orb(n,e,t,k) else 0) for k in range(n+4))
def upper(z: Nat) -> Real:
    @table(tr(uP(),0))
    def ue0(t: Nat) -> Real:
        return ua(ta(t))+ua(tb(t))
    @table(tr(uP(),0),3)
    def ue1(t: Nat, kx: Nat) -> Real:
        return ((ua(ta(t)))*uq(ta(t),kx)+(ua(tb(t)))*uq(tb(t),kx))/((ua(ta(t)))+(ua(tb(t))))
    @table(tr(uP(),0))
    def ue2(t: Nat) -> Real:
        return nwt(ta(t),tb(t))*nkk(ua(ta(t)),ua(tb(t)),sum((uq(ta(t),kx)-uq(tb(t),kx))**2 for kx in range(3)))
    @table(tr(uP(),0),tr(uP(),0))
    def uK(t: Nat, u: Nat) -> Real:
        return ue2(t)*ue2(u)*(vl(ue0(t)+ue0(u))*j0(ue0(t)*ue0(u)/(ue0(t)+ue0(u)),sum((ue1(t,kx)-ue1(u,kx))**2 for kx in range(3)))) if ta(u)<=ta(t) else 0
    @table(tr(uP(),0),uM(),uP())
    def uT1(t: Nat, s: Nat, l: Nat) -> Real:
        return nwt(ta(t),l)*sum(uC(s,k)*uK(t,tr(l,k)) for k in range(l+1)) if l<=ta(t) else 0
    @table(tr(uP(),0),uM(),uM())
    def uT2(t: Nat, r: Nat, s: Nat) -> Real:
        return sum(uC(r,l)*uT1(t,s,l)+uC(s,l)*uT1(t,r,l) for l in range(ta(t)+1)) if s<=r else 0
    @table(uM(),uM(),uP(),uM())
    def uT3(r: Nat, s: Nat, i: Nat, q: Nat) -> Real:
        return sum(uC(q,j)*uT2(tr(i,j),r,s) for j in range(i+1)) if s<=r else 0
    @table(uM(),uM(),uM(),uM())
    def uT4(r: Nat, s: Nat, p: Nat, q: Nat) -> Real:
        return sum(uC(p,i)*uT3(r,s,i,q)+uC(q,i)*uT3(r,s,i,p) for i in range(uP())) if s<=r and q<=p else 0
    def uEr(p: Nat, q: Nat, r: Nat, s: Nat) -> Real:
        return uT4(max(r,s),min(r,s),max(p,q),min(p,q))+uT4(max(p,q),min(p,q),max(r,s),min(r,s))
    def uel(n: Nat, d: Nat, s: Nat, e: Nat, t: Nat) -> Real:
        return sum((uH(orb(n,d,s,i),orb(n,e,t,i)) if ndf(n,d,s,e,t,i,i)==0 else 0)+sum((uEr(orb(n,d,s,i),orb(n,e,t,i),orb(n,d,s,j),orb(n,e,t,j)) if ndf(n,d,s,e,t,i,j)==0 else 0) for j in range(i)) for i in range(n+4))-(eup(n) if ndf(n,d,s,e,t,n+4,n+4)==0 else 0)
    def uen(n: Nat) -> Real:
        return show(sum(cf(n,d)*psg(n,s)*sum((0 if 2<sum((1 if mis(n,e,i,orb(n,d,s,i))!=0 else 0) for i in range(n+4)) else sum((0 if 2<ndf(n,d,s,e,t,n+4,n+4) else cf(n,e)*psg(n,t)*uel(n,d,s,e,t)) for t in range(nS(n)))) for e in range(nD(n))) for d in range(nD(n)) for s in range(nS(n))))
    return max(uen(0),max(uen(1),uen(2)))
assert upper(0)<0
# Gaussians that cover the nuclear attraction.
@table(nH)
def gw(m: Nat) -> Real:
    return exp(dga(m%nG()))
@table(nH)
def gc(m: Nat) -> Real:
    return exp(dgc(m%nG()))
@table(nH,3)
def gp(m: Nat, k: Nat) -> Real:
    return -dgp(m%nG(),k) if k==2 and nG()<=m else dgp(m%nG(),k)
@table(2,nH,3)
def glo(u: Nat, m: Nat, k: Nat) -> Real:
    return gp(m,k)-sqrt((real(8) if u==0 else 12)/gw(m))
@table(2,nH,3)
def ghi(u: Nat, m: Nat, k: Nat) -> Real:
    return gp(m,k)+sqrt((real(8) if u==0 else 12)/gw(m))
@table(nH)
def gd(m: Nat) -> Real:
    return gc(m)/gw(m)
@table(2,nH)
def gl(u: Nat, m: Nat) -> Real:
    return 2*gw(m)*(gc(m) if u==0 else gd(m))
def qc(q: Nat, k: Nat) -> Real:
    return (q%32)/2-7.75 if k==0 else (q//32%32)/2-7.75 if k==1 else (q//1024)/2+0.25
@table(16384,3)
def qlo(q: Nat, k: Nat) -> Real:
    return qc(q,k)-0.25
@table(16384,3)
def qhi(q: Nat, k: Nat) -> Real:
    return qc(q,k)+0.25
@table(2,16384,nH)
def qf(u: Nat, q: Nat, m: Nat) -> Nat:
    return 1 if (qhi(q,1)<glo(u,m,1) or ghi(u,m,1)<qlo(q,1)) or (qhi(q,0)<glo(u,m,0) or ghi(u,m,0)<qlo(q,0)) or (qhi(q,2)<glo(u,m,2) or ghi(u,m,2)<qlo(q,2)) else 0
@table(2,16384,nH+1)
def qpos(u: Nat, q: Nat, m: Nat) -> Nat:
    return 0 if m==0 else qpos(u,q,m-1)+(1-qf(u,q,m-1))
def qn(u: Nat, q: Nat) -> Nat:
    return qpos(u,q,nH)
@table(2,16384,nH)
def lst(u: Nat, q: Nat, j: Nat) -> Nat:
    return sum((m if qpos(u,q,m)==j and qf(u,q,m)==0 else 0) for m in range(nH)) if j<qn(u,q) else 0
def cell(u: Nat, q: Nat, x: Real, y: Real, z: Real, r: Real) -> Real:
    @table(3)
    def c(k: Nat) -> Real:
        return x if k==0 else y if k==1 else z
    @table(3)
    def cl(k: Nat) -> Real:
        return c(k)-r
    @table(3)
    def ch(k: Nat) -> Real:
        return c(k)+r
    @table(qn(u,q))
    def far(m: Nat) -> Nat:
        return 1 if (ch(1)<glo(u,lst(u,q,m),1) or ghi(u,lst(u,q,m),1)<cl(1)) or (ch(0)<glo(u,lst(u,q,m),0) or ghi(u,lst(u,q,m),0)<cl(0)) or (ch(2)<glo(u,lst(u,q,m),2) or ghi(u,lst(u,q,m),2)<cl(2)) else 0
    def ds(m: Nat) -> Real:
        return sum((c(k)-gp(lst(u,q,m),k))**2 for k in range(3))
    @table(qn(u,q))
    def g(m: Nat) -> Real:
        return 0 if far(m)==1 else exp(-gw(lst(u,q,m))*ds(m))
    def hi(m: Nat) -> Real:
        w = 2*gw(lst(u,q,m))*sqrt(ds(m))*r
        return gd(lst(u,q,m))*g(m)*(exp(w)-w)
    L = r*sqrt(sum(sum((0 if far(m)==1 else gl(u,lst(u,q,m))*g(m)*(c(k)-gp(lst(u,q,m),k))) for m in range(qn(u,q)))**2 for k in range(3)))
    return max(sum((0 if far(m)==1 else gc(lst(u,q,m))*g(m)*(1-gw(lst(u,q,m))*r**2)) for m in range(qn(u,q)))-L,0)+2.1-sum(nz(a)/max(sqrt(sum((c(k)-rn(a,k))**2 for k in range(3)))-r,0.002) for a in range(4)) if u==0 else 0.378-sum((0 if far(m)==1 else hi(m)) for m in range(qn(u,q)))-L
def cube(d: Nat, u: Nat, q: Nat, x: Real, y: Real, z: Real, h: Real) -> Nat:
    return 1 if 0<cell(u,q,x,y,z,1.7321*h) else 0 if d==0 else prod(cube(d-1,u,q,x+h*(i-0.5),y+h*(j-0.5),z+h*(k-0.5),h/2) for i in range(2) for j in range(2) for k in range(2))
assert all(cube(20,u,q,qc(q,0),qc(q,1),qc(q,2),0.25)!=0 and all(lst(u,q,j)<nH and qpos(u,q,lst(u,q,j))==j for j in range(qn(u,q))) and all(qf(u,q,m)==1 or (qpos(u,q,m)<qn(u,q) and lst(u,q,qpos(u,q,m))==m) for m in range(nH)) for u in range(2) for q in range(16384))
assert all(-8<=glo(1,m,k) and ghi(1,m,k)<=8 for m in range(nH) for k in range(3))
assert sum(gd(m) for m in range(nH))*exp(-real(12))<=0.003
# The one-electron inequality.
assert nP()<=nB()
@table(nB())
def ba(i: Nat) -> Real:
    return exp(dba(i))
@table(nB(),nB())
def bOv(i: Nat, j: Nat) -> Real:
    return nov(ba(i),ba(j),sum((bp(i,kx)-bp(j,kx))**2 for kx in range(3)))
@table(nB(),nB())
def bKi(i: Nat, j: Nat) -> Real:
    return bOv(i,j)*(ba(i)*ba(j)/(ba(i)+ba(j)))*(3-2*(ba(i)*ba(j)/(ba(i)+ba(j)))*sum((bp(i,kx)-bp(j,kx))**2 for kx in range(3)))
@table(nB(),nB())
def bVn(i: Nat, j: Nat) -> Real:
    return sum(nz(c)*(nkk(ba(i),ba(j),sum((bp(i,kx)-bp(j,kx))**2 for kx in range(3)))*j0(ba(i)+ba(j),sum((((ba(i))*bp(i,kx)+(ba(j))*bp(j,kx))/((ba(i))+(ba(j)))-rn(c,kx))**2 for kx in range(3)))) for c in range(4))
@table(4,nB(),nB())
def bR(c: Nat, i: Nat, j: Nat) -> Real:
    return nkk(ba(i),ba(j),sum((bp(i,kx)-bp(j,kx))**2 for kx in range(3)))*j1(ba(i)+ba(j),sum((((ba(i))*bp(i,kx)+(ba(j))*bp(j,kx))/((ba(i))+(ba(j)))-rn(c,kx))**2 for kx in range(3)))
@table(nB(),nB())
def bGa(i: Nat, j: Nat) -> Real:
    return ngam(ba(i),ba(j),sum((bp(i,kx)-bp(j,kx))**2 for kx in range(3)))
@table(nM(),nP())
def bC0(p: Nat, i: Nat) -> Real:
    return dlc(p,i)*nrm(ba(i))
@table(nM(),nP())
def bS1(i: Nat, j: Nat) -> Real:
    return sum(bC0(i,k)*bOv(j,k) for k in range(nP()))
@table(nM(),nM())
def bS0(i: Nat, j: Nat) -> Real:
    return sum(bC0(i,k)*bS1(j,k) for k in range(nP()))
@table(nM(),nM())
def bGs(i: Nat, m: Nat) -> Real:
    return (ndl(m,i)-sum(sum(bGs(j,k)*bS0(i,k) for k in range(nM()))*bGs(j,m) for j in range(i)))/sqrt(bS0(i,i)-sum(sum(bGs(j,k)*bS0(i,k) for k in range(nM()))**2 for j in range(i)))
assert all(0<bS0(i,i)-sum(sum(bGs(j,k)*bS0(i,k) for k in range(nM()))**2 for j in range(i)) for i in range(nM()))
@table(nM(),nP())
def bC(p: Nat, i: Nat) -> Real:
    return sum(bGs(p,k)*bC0(k,i) for k in range(nM()))
@table(nB())
def bn(i: Nat) -> Real:
    return nrm(ba(i))
@table(nU(),nB())
def cU(a: Nat, i: Nat) -> Real:
    return dU(a,hf(i))*bn(i)*(1 if a<nUe() else sgz(i))
@table(4,nU(),nB())
def cF(c: Nat, a: Nat, i: Nat) -> Real:
    return dF(c,a,hf(i))*bn(i)*(1 if a<nUe() else sgz(i))
@table(nM(),nP())
def cT(p: Nat, i: Nat) -> Real:
    return dut(p,i)*bn(i)
@table(nU(),nB())
def UOv(i: Nat, j: Nat) -> Real:
    return sum(cU(i,k)*bOv(j,k) for k in range(nB()))
@table(nU(),nU())
def UUOv(i: Nat, j: Nat) -> Real:
    return (2*nwt(i,j)*(sum(cU(i,k)*UOv(j,k) for k in range(nB()))) if j<=i else 0)
@table(nU(),nB())
def UKi(i: Nat, j: Nat) -> Real:
    return sum(cU(i,k)*bKi(j,k) for k in range(nB()))
@table(nU(),nU())
def UUKi(i: Nat, j: Nat) -> Real:
    return (2*nwt(i,j)*(sum(cU(i,k)*UKi(j,k) for k in range(nB()))) if j<=i else 0)
@table(nU(),nB())
def UGa(i: Nat, j: Nat) -> Real:
    return sum(cU(i,k)*bGa(j,k) for k in range(nB()))
@table(nU(),nU())
def UUGa(i: Nat, j: Nat) -> Real:
    return (2*nwt(i,j)*(sum(cU(i,k)*UGa(j,k) for k in range(nB()))) if j<=i else 0)
@table(nU(),nB())
def UVn(i: Nat, j: Nat) -> Real:
    return sum(cU(i,k)*bVn(j,k) for k in range(nB()))
@table(nU(),nU())
def UUVn(i: Nat, j: Nat) -> Real:
    return (2*nwt(i,j)*(sum(cU(i,k)*UVn(j,k) for k in range(nB()))) if j<=i else 0)
assert psd(nU(), lambda i, j: ndl(i,j)-(UUKi(i,j)+4.7*UUOv(i,j)+5.5225*UUGa(i,j)))
assert psd(nU(), lambda i, j: UUKi(i,j)+2.35*UUOv(i,j)-0.0001*ndl(i,j))
@table(nB(),nU())
def bY(i: Nat, a: Nat) -> Real:
    return UOv(a,i)+2.35*UGa(a,i)
@table(nU(),nB())
def bYt(a: Nat, i: Nat) -> Real:
    return bY(i,a)
@table(nH,nB())
def gY0(m: Nat, k: Nat) -> Real:
    return nov(ba(k),gw(m),sum((bp(k,kx)-gp(m,kx))**2 for kx in range(3)))+2.35*ngam(ba(k),gw(m),sum((bp(k,kx)-gp(m,kx))**2 for kx in range(3)))
@table(nH,nU())
def gY(m: Nat, a: Nat) -> Real:
    return sum(cU(a,k)*gY0(m,k) for k in range(nB()))
assert psd(nH, lambda i, j: 0.191*(vl(gw(i))/gc(i))*ndl(i,j)-(2*nwt(i,j)*(ngam(gw(i),gw(j),sum((gp(i,kx)-gp(j,kx))**2 for kx in range(3)))-sum(gY(i,k)*gY(j,k) for k in range(nU()))) if j<=i else 0))
@table(4,nU(),nB())
def FR(c: Nat, i: Nat, j: Nat) -> Real:
    return sum(cF(c,i,k)*bR(c,j,k) for k in range(nB()))-2*UOv(i,j)
@table(nU(),nU())
def Q0(i: Nat, j: Nat) -> Real:
    return UUKi(i,j)+2.35*UUOv(i,j)-UUVn(i,j)-(UUVn(i,j)+sum(nz(c)*sum(cF(c,i,k)*FR(c,j,k) for k in range(nB())) for c in range(4)))/0.119
def cV(p: Nat, i: Nat) -> Real:
    return ((bC(p,(i-(0)))) if 0<=i and i<(0)+(nP()) else real(0))
@table(nB(),nF)
def cW(i: Nat, a: Nat) -> Real:
    return cU(a,i) if a<nU() else ((cT(a-nU(),(i-(0)))) if 0<=i and i<(0)+(nP()) else real(0))
@table(nX,nM())
def Sx(i: Nat, p: Nat) -> Real:
    return ((sum(cV(p,k)*UOv((i-(0)),k) for k in range(nB()))) if 0<=i and i<(0)+(nU()) else real(0))+ndl(i,nU()+p)
@table(nX,nB())
def Rh(i: Nat, j: Nat) -> Real:
    return sum(dZ(i,k)*cV(k,j) for k in range(nM()))-((sum(nz(c)*cF(c,(i-(0)),j) for c in range(4))) if 0<=i and i<(0)+(nU()) else real(0))-2.35*((dy((i-(nF)))*cU((i-(nF)),j)) if nF<=i and i<(nF)+(nU()) else real(0))
@table(nX,nB())
def RG(i: Nat, j: Nat) -> Real:
    return sum(Rh(i,k)*bGa(j,k) for k in range(nB()))
@table(nX,nU())
def RY(i: Nat, j: Nat) -> Real:
    return sum(Rh(i,k)*bYt(j,k) for k in range(nB()))
@table(nX,nM())
def SA(i: Nat, j: Nat) -> Real:
    return sum(Sx(i,k)*daa(j,k) for k in range(nM()))
assert psd(nX, lambda i, j: ((((Q0((i-(0)),(j-(0)))) if 0<=j and j<(0)+(nU()) else real(0))) if 0<=i and i<(0)+(nU()) else real(0))+2*((((ndl((i-(nF)),(j-(0)))) if 0<=j and j<(0)+(nU()) else real(0))) if nF<=i and i<(nF)+(nU()) else real(0))+((((dM(2,(i-(nF)),(j-(nF)))) if nF<=j and j<(nF)+(nF) else real(0))) if nF<=i and i<(nF)+(nF) else real(0))-sum(Sx(i,k)*SA(j,k) for k in range(nM()))-2*sum(ndl(i,nF+nU()+k)*Sx(j,k) for k in range(nM()))-2*sum(dZ(i,k)*ndl(j,nU()+k) for k in range(nM()))-(2*nwt(i,j)*(sum(Rh(i,k)*RG(j,k) for k in range(nB()))-sum(RY(i,k)*RY(j,k) for k in range(nU()))) if j<=i else 0)/0.08)
def Ee(i: Nat, j: Nat) -> Real:
    return (2*(dy(i)*ndl(i,j))-dy(i)*UUKi(i,j)*dy(j))/0.115
assert psd(nX, lambda i, j: ((((dM(0,(i-(0)),(j-(0)))) if 0<=j and j<(0)+(nF) else real(0))) if 0<=i and i<(0)+(nF) else real(0))+((((Ee((i-(0)),(j-(0)))) if 0<=j and j<(0)+(nU()) else real(0))) if 0<=i and i<(0)+(nU()) else real(0))+((((dM(1,(i-(nF)),(j-(nF)))) if nF<=j and j<(nF)+(nF) else real(0))) if nF<=i and i<(nF)+(nF) else real(0))+((((Ee((i-(nF)),(j-(nF)))) if nF<=j and j<(nF)+(nU()) else real(0))) if nF<=i and i<(nF)+(nU()) else real(0))-((((dM(2,(i-(0)),(j-(0)))) if 0<=j and j<(0)+(nF) else real(0))) if 0<=i and i<(0)+(nF) else real(0))-((((dM(2,(i-(0)),(j-(nF)))) if nF<=j and j<(nF)+(nF) else real(0))) if 0<=i and i<(0)+(nF) else real(0))-((((dM(2,(i-(nF)),(j-(0)))) if 0<=j and j<(0)+(nF) else real(0))) if nF<=i and i<(nF)+(nF) else real(0))-((((dM(2,(i-(nF)),(j-(nF)))) if nF<=j and j<(nF)+(nF) else real(0))) if nF<=i and i<(nF)+(nF) else real(0)))
# The geminals of the two cores.
@table(2,nB(),nF)
def M1(c: Nat, i: Nat, j: Nat) -> Real:
    return sum(cW(i,k)*dM(c,j,k) for k in range(nF))
@table(2,nB(),nB())
def M2(c: Nat, i: Nat, j: Nat) -> Real:
    return sum(cW(i,k)*M1(c,j,k) for k in range(nF))
@table(2,nB(),nB())
def Mp(c: Nat, i: Nat, j: Nat) -> Real:
    return (M2(c,i,j)+M2(c,j,i))/2
@table(2,nE())
def ea(c: Nat, m: Nat) -> Real:
    return exp(dea(c,m))
@table(2,nE())
def ec(c: Nat, m: Nat) -> Real:
    return exp(dee(c,m))
@table(2,nB(),nE())
def ha(c: Nat, i: Nat, m: Nat) -> Real:
    return ea(c,m)+ba(i)
@table(2,nB(),nE(),3)
def hp(c: Nat, i: Nat, m: Nat, kx: Nat) -> Real:
    return ((ea(c,m))*rn(c,kx)+(ba(i))*bp(i,kx))/((ea(c,m))+(ba(i)))
@table(2,nB(),nE())
def hk(c: Nat, i: Nat, m: Nat) -> Real:
    return nkk(ea(c,m),ba(i),sum((rn(c,kx)-bp(i,kx))**2 for kx in range(3)))
@table(2,nB(),nE())
def fa(c: Nat, i: Nat, m: Nat) -> Real:
    return ea(c,m)+ha(c,i,m)*ec(c,m)/(ha(c,i,m)+ec(c,m))
@table(2,nB(),nE(),3)
def fp(c: Nat, i: Nat, m: Nat, kx: Nat) -> Real:
    return ((ea(c,m))*rn(c,kx)+(ha(c,i,m)*ec(c,m)/(ha(c,i,m)+ec(c,m)))*hp(c,i,m,kx))/((ea(c,m))+(ha(c,i,m)*ec(c,m)/(ha(c,i,m)+ec(c,m))))
@table(2,nB(),nE())
def fk(c: Nat, i: Nat, m: Nat) -> Real:
    return eco(c,m)*hk(c,i,m)*vl(ha(c,i,m)+ec(c,m))*nkk(ea(c,m),ha(c,i,m)*ec(c,m)/(ha(c,i,m)+ec(c,m)),sum((rn(c,kx)-hp(c,i,m,kx))**2 for kx in range(3)))
@table(2,nP(),nB())
def SF(c: Nat, i: Nat, j: Nat) -> Real:
    return sum(fk(c,i,m)*nov(ba(j),fa(c,i,m),sum((bp(j,kx)-fp(c,i,m,kx))**2 for kx in range(3))) for m in range(nE()))
@table(2,nP(),nB())
def SM(c: Nat, i: Nat, j: Nat) -> Real:
    return sum(SF(c,i,k)*Mp(c,j,k) for k in range(nB()))
@table(2,nP(),nP())
def CF(c: Nat, i: Nat, j: Nat) -> Real:
    return sum(fk(c,i,m)*ngam(fa(c,i,m),fa(c,j,l),sum((fp(c,i,m,kx)-fp(c,j,l,kx))**2 for kx in range(3)))*fk(c,j,l) for m in range(nE()) for l in range(nE()))/0.115+sum(SF(c,i,k)*SM(c,j,k) for k in range(nB()))
@table(2,nB(),nB())
def MF(c: Nat, i: Nat, j: Nat) -> Real:
    return (2*nwt(i,j)*(Mp(c,i,j)*sum(fk(c,i,m)*nov(fa(c,i,m),fa(c,j,l),sum((fp(c,i,m,kx)-fp(c,j,l,kx))**2 for kx in range(3)))*fk(c,j,l) for m in range(nE()) for l in range(nE()))) if j<=i else 0)
def GE(c: Nat, m: Nat, l: Nat) -> Real:
    p = ea(c,m)+ea(c,l)
    s = p+ec(c,m)+ec(c,l)
    return vl(s)/(2*npi)*(nkk(ea(c,m),p*ec(c,m)/s,sum((rn(c,kx)-rn(c,kx))**2 for kx in range(3)))*nkk(ea(c,l),p*ec(c,l)/s,sum((rn(c,kx)-rn(c,kx))**2 for kx in range(3)))*ii0(ea(c,m)+p*ec(c,m)/s,ea(c,l)+p*ec(c,l)/s,ec(c,m)*ec(c,l)/s,sum((((ea(c,m))*rn(c,kx)+(p*ec(c,m)/s)*rn(c,kx))/((ea(c,m))+(p*ec(c,m)/s))-((ea(c,l))*rn(c,kx)+(p*ec(c,l)/s)*rn(c,kx))/((ea(c,l))+(p*ec(c,l)/s)))**2 for kx in range(3))))
@table(2)
def cost(c: Nat) -> Real:
    return (sum(eco(c,i)*GE(c,i,j)*eco(c,j) for i in range(nE()) for j in range(nE()))/0.115+sum(real(1)*MF(c,i,j)*real(1) for i in range(nB()) for j in range(nB()))+sum(2*sum(bC(p,i)*CF(c,i,j)*cT(p,j) for i in range(nP()) for j in range(nP()))+sum(cT(p,i)*CF(c,i,j)*cT(p,j) for i in range(nP()) for j in range(nP())) for p in range(nM())))/4
@table(2,nM(),nM())
def P0(c: Nat, p: Nat, q: Nat) -> Real:
    return sum(cT(p,i)*SF(c,j,i)*cT(q,j) for i in range(nP()) for j in range(nP()))
@table(2,nP(),nP())
def R0(c: Nat, i: Nat, j: Nat) -> Real:
    return sum(eco(c,m)*(hk(c,i,m)*hk(c,j,m)*ii1(ha(c,i,m),ha(c,j,m),ec(c,m),sum((hp(c,i,m,kx)-hp(c,j,m,kx))**2 for kx in range(3)))) for m in range(nE()))
@table(2,nK)
def RV(c: Nat, k: Nat) -> Real:
    return sum(bC(k//nM(),i)*R0(c,i,j)*bC(k%nM(),j) for i in range(nP()) for j in range(nP()))
def REE(c: Nat, d: Nat) -> Real:
    return sum(eco(c,i)*(nkk(ea(c,i),ea(d,j),sum((rn(c,kx)-rn(d,kx))**2 for kx in range(3)))*nkk(ea(c,i),ea(d,j),sum((rn(c,kx)-rn(d,kx))**2 for kx in range(3)))*ii1(ea(c,i)+ea(d,j),ea(c,i)+ea(d,j),ec(c,i)+ec(d,j),sum((((ea(c,i))*rn(c,kx)+(ea(d,j))*rn(d,kx))/((ea(c,i))+(ea(d,j)))-((ea(c,i))*rn(c,kx)+(ea(d,j))*rn(d,kx))/((ea(c,i))+(ea(d,j))))**2 for kx in range(3))))*eco(d,j) for i in range(nE()) for j in range(nE()))
# A finite-rank minorant of the repulsion.
@table(tr(nP(),0))
def be0(t: Nat) -> Real:
    return ba(ta(t))+ba(tb(t))
@table(tr(nP(),0),3)
def be1(t: Nat, kx: Nat) -> Real:
    return ((ba(ta(t)))*bp(ta(t),kx)+(ba(tb(t)))*bp(tb(t),kx))/((ba(ta(t)))+(ba(tb(t))))
@table(tr(nP(),0))
def be2(t: Nat) -> Real:
    return nwt(ta(t),tb(t))*nkk(ba(ta(t)),ba(tb(t)),sum((bp(ta(t),kx)-bp(tb(t),kx))**2 for kx in range(3)))
@table(tr(nP(),0),tr(nP(),0))
def bK(t: Nat, u: Nat) -> Real:
    return be2(t)*be2(u)*(vl(be0(t)+be0(u))*j1(be0(t)*be0(u)/(be0(t)+be0(u)),sum((be1(t,kx)-be1(u,kx))**2 for kx in range(3)))) if ta(u)<=ta(t) else 0
@table(tr(nP(),0),nM(),nP())
def bT1(t: Nat, s: Nat, l: Nat) -> Real:
    return nwt(ta(t),l)*sum(bC(s,k)*bK(t,tr(l,k)) for k in range(l+1)) if l<=ta(t) else 0
@table(tr(nP(),0),nM(),nM())
def bT2(t: Nat, r: Nat, s: Nat) -> Real:
    return sum(bC(r,l)*bT1(t,s,l)+bC(s,l)*bT1(t,r,l) for l in range(ta(t)+1)) if s<=r else 0
@table(nM(),nM(),nP(),nM())
def bT3(r: Nat, s: Nat, i: Nat, q: Nat) -> Real:
    return sum(bC(q,j)*bT2(tr(i,j),r,s) for j in range(i+1)) if s<=r else 0
@table(nM(),nM(),nM(),nM())
def bT4(r: Nat, s: Nat, p: Nat, q: Nat) -> Real:
    return sum(bC(p,i)*bT3(r,s,i,q)+bC(q,i)*bT3(r,s,i,p) for i in range(nP())) if s<=r and q<=p else 0
def bEr(p: Nat, q: Nat, r: Nat, s: Nat) -> Real:
    return bT4(max(r,s),min(r,s),max(p,q),min(p,q))+bT4(max(p,q),min(p,q),max(r,s),min(r,s))
def Rr(i: Nat, j: Nat) -> Real:
    return bEr(i//nM(),j//nM(),i%nM(),j%nM())
assert all(ra0(i)<nK and ra1(i)<nK and ca0(i)<nK and ca1(i)<nK and blo(i)+bsz(i)<=nK for i in range(nK))
assert all(ndl(j,ra0(i))+ras(i)*ndl(j,ra1(i))==ndl(i,ca0(j))+cas(j)*ndl(i,ca1(j)) and (blo(i)<=j and j<blo(i)+bsz(i) if blo(i)==blo(j) else j<blo(i) or blo(i)+bsz(i)<=j) for i in range(nK) for j in range(nK))
def eps() -> Real: ...
def Ra(i: Nat, j: Nat) -> Real:
    return Rr(ra0(i),ra0(j))+ras(j)*Rr(ra0(i),ra1(j))+ras(i)*(Rr(ra1(i),ra0(j))+ras(j)*Rr(ra1(i),ra1(j)))
@table(nK,nK)
def Rb(i: Nat, j: Nat) -> Real:
    return Ra(i,j)+nK*eps()*ndl(i,j) if blo(i)==blo(j) else 0
assert all(abs(Ra(i,j)+nK*eps()*ndl(i,j)-Rb(i,j))<=eps() for i in range(nK) for j in range(nK))
@table(nK,nK)
def Xb(i: Nat, j: Nat) -> Real:
    return dX(min(i,j),max(i,j)-min(i,j))/65536 if blo(i)==blo(j) else 0
@table(nK,nK)
def XR(i: Nat, j: Nat) -> Real:
    return sum(Xb(i,blo(i)+k)*Rb(j,blo(i)+k) for k in range(bsz(i))) if blo(i)==blo(j) else 0
@table(nK,nK)
def Wa(i: Nat, j: Nat) -> Real:
    return 2*Xb(i,j)-(sum(Xb(i,blo(i)+k)*XR(j,blo(i)+k) for k in range(bsz(i))) if blo(i)==blo(j) else 0)
@table(nK,nK)
def Wr(i: Nat, j: Nat) -> Real:
    return Wa(ca0(i),ca0(j))+cas(j)*Wa(ca0(i),ca1(j))+cas(i)*(Wa(ca1(i),ca0(j))+cas(j)*Wa(ca1(i),ca1(j)))
def lsy(c: Nat, p: Nat, q: Nat) -> Real:
    return dls(c,p,q)+dls(c,q,p)
@table(2,nK)
def ls(c: Nat, k: Nat) -> Real:
    return lsy(c,k//nM(),k%nM())
def PP(c: Nat, k: Nat) -> Real:
    return (P0(c,k//nM(),k%nM())+P0(c,k%nM(),k//nM()))/2
@table(2,nK)
def W1(c: Nat, j: Nat) -> Real:
    return sum(RV(c,k)*Wr(j,k) for k in range(nK))
@table(2,nK)
def W2(c: Nat, j: Nat) -> Real:
    return sum(RV(c,k)*Wr(k,j) for k in range(nK))
@table(2,2)
def W3(c: Nat, d: Nat) -> Real:
    return show(sum(RV(c,k)*W1(d,k) for k in range(nK))-REE(c,d)-2*(cost(c)*ndl(c,d)))
@table(2,nK)
def Yv(c: Nat, j: Nat) -> Real:
    return 2*PP(c,j)-W1(c,j)-W2(c,j)+sum(ls(k,j)*W3(c,k) for k in range(2))
def We(i: Nat, j: Nat) -> Real:
    return Wr(i,j)+sum(ls(k,i)*Yv(k,j) for k in range(2))
# Lower bounds: sums of squares.
@table(3,2,nI(),nI())
def Gr(n: Nat, t: Nat, i: Nat, j: Nat) -> Real:
    return sum(dG(n,t,i,k)*dG(n,t,j,k) for k in range(rkG(n,t)))
def Gg(n: Nat, t: Nat, p: Nat, q: Nat, r: Nat, s: Nat) -> Real:
    return Gr(n,t,gix(p,q),gix(r,s))
def Gq(n: Nat, p: Nat, q: Nat, r: Nat, s: Nat) -> Real:
    return sum(dQ(n,p,q,k)*dQ(n,r,s,k) for k in range(rkQ(n)))
@table(3,nM(),nM())
def XC(n: Nat, p: Nat, q: Nat) -> Real:
    return sum(dC(n,p,k)*dC(n,q,k) for k in range(nM()))
@table(3)
def tC(n: Nat) -> Real:
    return sum(XC(n,p,p) for p in range(nM()))
@table(3,nM(),nM())
def XB(n: Nat, p: Nat, q: Nat) -> Real:
    return (daa(p,q)-sum(Gq(n,t,p,q,t)+Gq(n,p,t,t,q)-2*Gq(n,p,t,q,t)-2*Gq(n,t,p,t,q)+Gg(n,0,t,p,t,q)+3*Gg(n,1,t,p,t,q) for t in range(nM()))-2*sum(dc(n,k)*dG(n,0,gix(q,p),k) for k in range(rkG(n,0)))+(2*tC(n)+2*(real(n)+3)*dq(n)**2)*ndl(p,q))/(real(n)+3)+XC(n,p,q)
def Yp(n: Nat, p: Nat, q: Nat, r: Nat, s: Nat) -> Real:
    return We(p*nM()+q,r*nM()+s)/2-Gq(n,p,q,r,s)-Gg(n,0,r,p,q,s)+Gg(n,1,r,p,q,s)+2*Gg(n,1,s,p,q,r)+ndl(q,s)*(XB(n,p,r)-XC(n,p,r)-dq(n)**2*ndl(p,r))
assert all(elo(n)<=show(-2.35*(real(n)+4)-sum(4*Gq(n,p,q,p,q)-2*Gq(n,p,q,q,p) for p in range(nM()) for q in range(nM()))-sum(dc(n,k)**2 for k in range(rkG(n,0)))-2*(real(n)+4)*tC(n)-(real(n)+4)*(real(n)+3)*dq(n)**2) and psd(nM(), lambda i, j: XB(n,i,j)) and psd(nK, lambda i, j: Yp(n,i//nM(),i%nM(),j//nM(),j%nM())+Yp(n,i%nM(),i//nM(),j%nM(),j//nM())) for n in range(3))
assert 0.398236<=show(elo(0)+elo(2)-2*eup(1)) and show(eup(0)+eup(2)-2*elo(1))<0.571202
```

The certificate's arrays, by value or by size: nB = 934; nU = 600; nUe = 375; nM = 60; nP = 135; nE = 18; nG = 1032; ta: 45150; tb: 45150; hf: 934; ra0: 3600; ra1: 3600; ca0: 3600; ca1: 3600; blo: 3600; bsz: 3600; dba: 934; bp: 934 × 3; dlc: 60 × 135; dut: 60 × 135; sgz: 934; dU: 600 × 618; dF: 4 × 600 × 618; dgc: 1032; dga: 1032; dgp: 1032 × 3; daa: 60 × 60; dZ: 1320 × 60; dM: 3 × 660 × 660; dy: 600; dea: 2 × 18; dee: 2 × 18; eco: 2 × 18; dls: 2 × 60 × 60; ras: 3600; cas: 3600; dX: 3600 × 1099; eps = 2e-09; uM = 60; uP = 120; nD = [3000, 3500, 2800]; nS = [4, 12, 36]; dets: 3 × 3500 × 6; perm: 3 × 36 × 6; swp: 3 × 6 × 6 × 36; nI = 1392; gix: 60 × 60; rkG = [[368, 370], [149, 137], [123, 120]]; rkQ = [2, 2, 2]; dua: 120; uq: 120 × 3; duc: 60 × 120; cf: 3 × 3500; psg: 3 × 36; dG: 3 × 2 × 1392 × 370; dQ: 3 × 60 × 60 × 2; dC: 3 × 60 × 60; dc: 3 × 370; dq = [0.7228241107551813, 0.7299439787241808, 0.49596707311821137]; eup = [-43.23850168182034, -46.07420643533801, -48.42204642022024]; elo = [-43.263626426275394, -46.115874780477284, -48.48654954887067].

The calls to `show` printed:

```text
[-0.0003600000017700893184326734 +/- 3.14e-15]
[-0.0001200000003944688717423637 +/- 1.33e-15]
[-3.999999995826846992646793e-5 +/- 5.16e-16]
[-0.9974933564499592062717707 +/- 2.29e-12]
[0.0002713635426245259767151371 +/- 3.34e-13]
[0.0002713635426245259767151370 +/- 3.34e-13]
[-0.9973631292919174304345900 +/- 2.57e-12]
[-43.26362542627546324674613 +/- 3.18e-24]
[-46.11587378047736920895729 +/- 1.09e-24]
[-48.48654854887071423477773 +/- 3.32e-24]
[0.3982368955299619983634329 +/- 4.01e-26]
[0.5712014589139897680070135 +/- 1.89e-26]
```

## Proof

Comments that start with `-->` or `/->` are Lean's own output: what is new in the first goal and its hypotheses before the next tactic, apart from very long entries. In them, … is a subterm that hasn't changed since that goal or hypothesis was last shown.

```lean
open MeasureTheory Finset Function
open scoped BoundedContinuousFunction
set_option autoImplicit true
set_option maxHeartbeats 800000
noncomputable section
namespace Z
local notation "π" => Real.pi
local notation "ex" => Real.exp
section
section
variable {E F : Type*} [NormedAddCommGroup E] [NormedAddCommGroup F] {f g : E → ℝ}
/-- Continuous, and decaying faster than every exponential. -/
structure Dec (f : E → ℝ) : Prop where
  c : Continuous f
  b : ∀ k : ℝ, 0 ≤ k → ∃ C, ∀ x, |f x| ≤ C * ex (-k * ‖x‖)
/-- Continuous, and growing at most exponentially. -/
structure Pol (f : E → ℝ) : Prop where
  c : Continuous f
  b : ∃ k C : ℝ, 0 ≤ k ∧ ∀ x, |f x| ≤ C * ex (k * ‖x‖)
lemma cnn {a C t : ℝ} (h : |a| ≤ C * ex t) : 0 ≤ C := nonneg_of_mul_nonneg_left ((abs_nonneg _).trans h) (Real.exp_pos _)
lemma amul {a b C D s t : ℝ} (h : |a| ≤ C * ex s) (k : |b| ≤ D * ex t) (e : s + t ≤ u) : |a*b| ≤ C*D * ex u := by
  have := cnn h; have := cnn k
  --> this✝ : 0 ≤ C;  this : 0 ≤ D
  calc _ ≤ C * ex s * (D * ex t) := by rw [abs_mul]; /-> ⊢ |a| * |b| ≤ C * ex s * (D * ex t) -/ gcongr
    _ = C*D*ex (s+t) := by rw [Real.exp_add]; /-> ⊢ C * ex s * (D * ex t) = C * D * (ex s * ex t) -/ ring
    _ ≤ _ := by gcongr
lemma amon {a C s t : ℝ} (h : |a| ≤ C * ex s) (e : s ≤ t) : |a| ≤ C * ex t := h.trans (by have := cnn h; gcongr)
lemma Dec.bd (h : Dec f) : ∃ C, ∀ x, |f x| ≤ C := by simpa using h.b 0 le_rfl
lemma Pol.of (c : Continuous f) (C) (h : ∀ x, |f x| ≤ C) : Pol f := ⟨c,0,C,le_rfl,by simpa⟩
lemma Dec.pol (h : Dec f) : Pol f := h.bd.elim (Pol.of h.c)
lemma Pol.const (c : ℝ) : Pol fun _ : E => c := .of continuous_const _ fun _ => le_rfl
lemma Pol.bcf (f : F →ᵇ ℝ) {p : E → F} (h : Continuous p) : Pol fun x => f (p x) := .of (by fun_prop) ‖f‖ fun _ => f.norm_coe_le_norm _
lemma Pol.mul (h : Pol f) (k : Pol g) : Pol fun x => f x * g x := by
  obtain ⟨a,C,p,H⟩ := h.b; obtain ⟨b,D,q,K⟩ := k.b
  --> a C : ℝ;  p : 0 ≤ a;  H : ∀ (x : E), |f x| ≤ C * ex (a * ‖x‖);  b D : ℝ;  q : 0 ≤ b
  --> K : ∀ (x : E), |g x| ≤ D * ex (b * ‖x‖)
  exact ⟨h.c.mul k.c,a+b,_,by positivity,fun x => amul (H x) (K x) (by linarith)⟩
lemma Pol.add (h : Pol f) (k : Pol g) : Pol fun x => f x + g x := by
  obtain ⟨a,C,p,H⟩ := h.b; obtain ⟨b,D,q,K⟩ := k.b
  --> a C : ℝ;  p : 0 ≤ a;  H : ∀ (x : E), |f x| ≤ C * ex (a * ‖x‖);  b D : ℝ;  q : 0 ≤ b
  --> K : ∀ (x : E), |g x| ≤ D * ex (b * ‖x‖)
  refine ⟨h.c.add k.c,a+b,C+D,by positivity,fun x => (abs_add_le _ _).trans ?_⟩
  --> x : E  ⊢ |f x| + |g x| ≤ (C + D) * ex ((a + b) * ‖x‖)
  rw [add_mul C]; /-> ⊢ |f x| + |g x| ≤ C * ex ((a + b) * ‖x‖) + D * ex ((a + b) * ‖x‖) -/ exact add_le_add (amon (H x) (by gcongr; linarith)) (amon (K x) (by gcongr; /-> ⊢ b ≤ a + b -/ linarith))
lemma Pol.neg (h : Pol f) : Pol fun x => -f x := by simpa using h.mul (.const (-1))
lemma Pol.sub (h : Pol f) (k : Pol g) : Pol fun x => f x - g x := h.add k.neg
lemma Pol.sq (h : Pol f) : Pol fun x => f x ^ 2 := by simpa only [pow_two] using h.mul h
lemma Pol.div (h : Pol f) (c : ℝ) : Pol fun x => f x / c := h.mul (.const c⁻¹)
lemma Pol.lin (c : Continuous f) (C) (h : ∀ x, |f x| ≤ ‖x‖ + C) : Pol f :=
  ⟨c,1,ex C,zero_le_one,fun x => by rw [← Real.exp_add]; /-> ⊢ |f x| ≤ ex (C + 1 * ‖x‖) -/ linarith [h x, Real.add_one_le_exp (C+1*‖x‖)]⟩
lemma Pol.norm (P : E) : Pol fun x => ‖x - P‖ := .lin (by fun_prop) ‖P‖ fun x => by simpa using norm_sub_le x P
lemma Pol.co (k) : Pol fun x : Space => x k := .lin (by fun_prop) 0 fun x => by simpa using PiLp.norm_apply_le x k
lemma Dec.mul (h : Dec f) (k : Pol g) : Dec fun x => f x * g x := by
  refine ⟨h.c.mul k.c,fun a p => ?_⟩
  --> a : ℝ;  p : 0 ≤ a  ⊢ ∃ C, ∀ (x : E), |f x * g x| ≤ C * ex (-a * ‖x‖)
  obtain ⟨b,D,q,K⟩ := k.b; obtain ⟨C,H⟩ := h.b (a+b) (by positivity)
  --> b D : ℝ;  q : 0 ≤ b;  K : ∀ (x : E), |g x| ≤ D * ex (b * ‖x‖);  C : ℝ
  --> H : ∀ (x : E), |f x| ≤ C * ex (-(a + b) * ‖x‖)
  exact ⟨_,fun x => amul (H x) (K x) (by linarith)⟩
lemma Dec.lum (k : Pol g) (h : Dec f) : Dec fun x => g x * f x := by simpa only [mul_comm] using h.mul k
lemma Dec.add (h : Dec f) (k : Dec g) : Dec fun x => f x + g x := by
  refine ⟨h.c.add k.c,fun a p => ?_⟩
  --> a : ℝ;  p : 0 ≤ a  ⊢ ∃ C, ∀ (x : E), |f x + g x| ≤ C * ex (-a * ‖x‖)
  obtain ⟨D,K⟩ := k.b a p; obtain ⟨C,H⟩ := h.b a p
  --> D : ℝ;  K : ∀ (x : E), |g x| ≤ D * ex (-a * ‖x‖);  C : ℝ;  H : ∀ (x : E), |f x| ≤ C * ex (-a * ‖x‖)
  exact ⟨C+D,fun x => by linarith [H x,K x,abs_add_le (f x) (g x)]⟩
lemma Dec.neg (h : Dec f) : Dec fun x => -f x := by simpa using h.mul (.const (-1))
lemma Dec.sub (h : Dec f) (k : Dec g) : Dec fun x => f x - g x := h.add k.neg
lemma Dec.sq (h : Dec f) : Dec fun x => f x ^ 2 := by simpa only [pow_two] using h.mul h.pol
lemma Dec.div (h : Dec f) (c : ℝ) : Dec fun x => f x / c := h.mul (.const c⁻¹)
lemma Dec.zero : Dec fun _ : E => 0 := ⟨continuous_const,fun _ _ => ⟨0,by simp⟩⟩
lemma Dec.sum {ι : Type*} {s : Finset ι} {f : ι → E → ℝ} (h : ∀ i, Dec (f i)) : Dec fun x => ∑ i ∈ s, f i x := …  -- left out, as it's much like another proof
lemma Dec.cs (c : Continuous f) (h : HasCompactSupport f) : Dec f := by
  refine ⟨c,fun k _ => ?_⟩
  --> k : ℝ;  x✝ : 0 ≤ k  ⊢ ∃ C, ∀ (x : E), |f x| ≤ C * ex (-k * ‖x‖)
  obtain ⟨C,H⟩ := (h.mul_right (f' := fun x => ex (k*‖x‖))).exists_bound_of_continuous (c.mul (by fun_prop))
  --> C : ℝ;  H : ∀ (x : E), ‖(f * fun x => ex (k * ‖x‖)) x‖ ≤ C
  exact ⟨C,fun x => by rw [neg_mul,Real.exp_neg,le_mul_inv_iff₀ (Real.exp_pos _)]; /-> x : E  ⊢ |f x| * ex (k * ‖x‖) ≤ C -/ simpa using H x⟩
lemma Dec.comp (h : Dec f) (p : F → E) (c : Continuous p) (K D : ℝ) (k0 : 0 ≤ K) (b : ∀ x, ‖x‖ ≤ K*‖p x‖ + D) : Dec fun x => f (p x) := by
  refine ⟨h.c.comp c,fun a q => ?_⟩
  --> a : ℝ;  q : 0 ≤ a  ⊢ ∃ C, ∀ (x : F), |f (p x)| ≤ C * ex (-a * ‖x‖)
  obtain ⟨C,H⟩ := h.b (a*K) (by positivity)
  --> C : ℝ;  H : ∀ (x : E), |f x| ≤ C * ex (-(a * K) * ‖x‖)
  refine ⟨C*ex (a*D),fun x => ?_⟩
  --> x : F  ⊢ |f (p x)| ≤ C * ex (a * D) * ex (-a * ‖x‖)
  rw [mul_assoc,← Real.exp_add]; /-> ⊢ |f (p x)| ≤ C * ex (a * D + -a * ‖x‖) -/ exact amon (H _) (by nlinarith [b x])
lemma Dec.comp1 (h : Dec f) (p : F → E) (c : Continuous p) (b : ∀ x, ‖x‖ ≤ ‖p x‖) : Dec fun x => f (p x) := h.comp p c 1 0 zero_le_one (by simpa)
lemma Dec.shift (h : Dec f) (P : E) : Dec fun x => f (x+P) := h.comp _ (by fun_prop) 1 ‖P‖ zero_le_one fun x => by simpa using norm_le_add_norm_add x P
lemma Dec.l {f : E × F → ℝ} (h : Dec f) (y) : Dec fun x => f (x,y) := h.comp1 _ (by fun_prop) (by simp)
lemma Dec.r {f : E × F → ℝ} (h : Dec f) (x) : Dec fun y => f (x,y) := h.comp1 _ (by fun_prop) (by simp)
lemma Dec.sw {f : E × F → ℝ} (h : Dec f) : Dec fun z : F × E => f (z.2,z.1) := h.comp1 _ (by fun_prop) (fun z => (max_comm _ _).le)
lemma nprod (z : E × F) : ‖z‖ ≤ ‖z.1‖+‖z.2‖ := max_le_add_of_nonneg (norm_nonneg _) (norm_nonneg _)
lemma Dec.ten {g : F → ℝ} (h : Dec f) (k : Dec g) : Dec fun z : E × F => f z.1 * g z.2 := by
  refine ⟨h.c.fst'.mul k.c.snd',fun a p => ?_⟩
  --> a : ℝ;  p : 0 ≤ a  ⊢ ∃ C, ∀ (x : E × F), |f x.1 * g x.2| ≤ C * ex (-a * ‖x‖)
  obtain ⟨D,K⟩ := k.b a p; obtain ⟨C,H⟩ := h.b a p
  --> D : ℝ;  K : ∀ (x : F), |g x| ≤ D * ex (-a * ‖x‖);  C : ℝ;  H : ∀ (x : E), |f x| ≤ C * ex (-a * ‖x‖)
  exact ⟨_,fun x => amul (H _) (K _) (by nlinarith [nprod x])⟩
lemma Pol.comp (h : Pol f) (p : F → E) (c : Continuous p) (b : ∀ x, ‖p x‖ ≤ ‖x‖) : Pol fun x => f (p x) := by
  obtain ⟨a,C,q,H⟩ := h.b
  --> a C : ℝ;  q : 0 ≤ a;  H : ∀ (x : E), |f x| ≤ C * ex (a * ‖x‖)
  exact ⟨h.c.comp c,a,C,q,fun x => amon (H _) (by nlinarith [b x])⟩
lemma Pol.fst (h : Pol f) : Pol fun z : E × F => f z.1 := h.comp _ continuous_fst norm_fst_le
lemma Pol.snd (h : Pol f) : Pol fun z : F × E => f z.2 := h.comp _ continuous_snd norm_snd_le
lemma Dec.dom {f : E × F → ℝ} (h : Dec f) (k : ℝ) (p : 0 ≤ k) (l : ℝ) (q : 0 ≤ l) : ∃ C, ∀ z, |f z| ≤ C * ex (-k*‖z.1‖) * ex (-l*‖z.2‖) := by
  obtain ⟨C,H⟩ := h.b (k+l) (by positivity)
  --> C : ℝ;  H : ∀ (x : E × F), |f x| ≤ C * ex (-(k + l) * ‖x‖)
  refine ⟨C,fun z => ?_⟩
  --> z : E × F
  rw [mul_assoc,← Real.exp_add]; /-> ⊢ |f z| ≤ C * ex (-k * ‖z.1‖ + -l * ‖z.2‖) -/ exact amon (H _) (by nlinarith [norm_fst_le z,norm_snd_le z])
lemma Dec.gs {a : ℝ} (h : 0 < a) : Dec fun x : E => ex (-a*‖x‖^2) := by
  refine ⟨by fun_prop,fun k _ => ?_⟩
  --> k : ℝ;  x✝ : 0 ≤ k  ⊢ ∃ C, ∀ (x : E), |ex (-a * ‖x‖ ^ 2)| ≤ C * ex (-k * ‖x‖)
  obtain ⟨t,rfl⟩ : ∃ t, k = a*t := ⟨k/a,by field_simp⟩
  --> ⊢ ∃ C, ∀ (x : E), |ex (-a * ‖x‖ ^ 2)| ≤ C * ex (-(a * t) * ‖x‖)
  refine ⟨ex (a*t^2/4),fun x => ?_⟩
  --> x : E  ⊢ |ex (-a * ‖x‖ ^ 2)| ≤ ex (a * t ^ 2 / 4) * ex (-(a * t) * ‖x‖)
  rw [Real.abs_exp,← Real.exp_add,Real.exp_le_exp]; /-> ⊢ -a * ‖x‖ ^ 2 ≤ a * t ^ 2 / 4 + -(a * t) * ‖x‖ -/ nlinarith [mul_nonneg h.le (sq_nonneg (‖x‖-t/2))]
lemma Dec.pi {ι : Type} [Fintype ι] {f : ι → E → ℝ} (h : ∀ i, Dec (f i)) : Dec fun x : ι → E => ∏ i, f i (x i) := by
  refine ⟨continuous_finset_prod _ fun i _ => (h i).c.comp (continuous_apply i),fun k p => ?_⟩
  --> k : ℝ;  p : 0 ≤ k  ⊢ ∃ C, ∀ (x : ι → E), |∏ i, f i (x i)| ≤ C * ex (-k * ‖x‖)
  choose C H using fun i => (h i).b k p
  --> C : ι → ℝ;  H : ∀ (i : ι) (x : E), |f i x| ≤ C i * ex (-k * ‖x‖)
  refine ⟨∏ i, C i,fun x => amon (s := ∑ i, -k*‖x i‖) ?_ ?_⟩
  --> x : ι → E  ⊢ |∏ i, f i (x i)| ≤ (∏ i, C i) * ex (∑ i, -k * ‖x i‖)
  · rw [abs_prod,Real.exp_sum,← prod_mul_distrib]; gcongr; /-> x : ι;  a✝ : x ∈ univ  ⊢ |f x (x✝ x)| ≤ C x * ex (-k * ‖x✝ x‖) -/ apply H
  --> x : ι → E  ⊢ ∑ i, -k * ‖x i‖ ≤ -k * ‖x‖
  · have : ‖x‖ ≤ ∑ i, ‖x i‖ := (pi_norm_le_iff_of_nonneg (by positivity)).2 fun i => single_le_sum (f := fun i => ‖x i‖) (by simp) (mem_univ i)
    rw [← mul_sum]; /-> ⊢ -k * ∑ i, ‖x i‖ ≤ -k * ‖x‖ -/ nlinarith
def Dec.B (h : Dec f) : E →ᵇ ℝ := .ofNormedAddCommGroup f h.c _ h.bd.choose_spec
@[simp] lemma Dec.B_ap (h : Dec f) (x) : h.B x = f x := rfl

variable [NormedSpace ℝ E] [FiniteDimensional ℝ E] [MeasureSpace E] [BorelSpace E] [(volume : Measure E).IsAddHaarMeasure]
  [NormedSpace ℝ F] [FiniteDimensional ℝ F] [MeasureSpace F] [BorelSpace F] [(volume : Measure F).IsAddHaarMeasure]
instance : (volume : Measure (E × F)).IsAddHaarMeasure := Measure.prod.instIsAddHaarMeasure _ _
structure Ker (k : E → ℝ) : Prop where
  m : Measurable k
  i : ∃ l : ℝ, 0 ≤ l ∧ Integrable fun x => ex (-l*‖x‖) * k x
lemma iexp : Integrable fun x : E => ex (-(Module.finrank ℝ E+1)*‖x‖) := by
  refine (integrable_one_add_norm (lt_add_one (Module.finrank ℝ E : ℝ))).mono' (by fun_prop) (.of_forall fun x => ?_)
  --> x : E  ⊢ ‖ex (-(↑(Module.finrank ℝ E) + 1) * ‖x‖)‖ ≤ (1 + ‖x‖) ^ (-(↑(Module.finrank ℝ E) + 1))
  rw [Real.norm_eq_abs,Real.abs_exp,mul_comm,Real.exp_mul]
  --> ⊢ ex ‖x‖ ^ (-(↑(Module.finrank ℝ E) + 1)) ≤ (1 + ‖x‖) ^ (-(↑(Module.finrank ℝ E) + 1))
  exact Real.rpow_le_rpow_of_nonpos (by positivity) (by linarith [Real.add_one_le_exp ‖x‖]) (neg_nonpos.2 (by positivity))
lemma Ker.one : Ker fun _ : E => 1 := ⟨measurable_const,Module.finrank ℝ E+1,by positivity,by simpa only [mul_one] using iexp⟩
lemma Ker.of {k : E → ℝ} (m : Measurable k) (l : ℝ) (p : 0 ≤ l) (i : Integrable g) (b : ∀ x, ex (-l*‖x‖)*|k x| ≤ g x) : Ker k :=
  ⟨m,l,p,i.mono' (Measurable.aestronglyMeasurable (by fun_prop)) (.of_forall fun x => by simpa using b x)⟩
lemma Ker.ia {k : E → ℝ} (h : Ker k) : ∃ l : ℝ, 0 ≤ l ∧ Integrable fun x => ex (-l*‖x‖) * |k x| := by
  obtain ⟨l,p,i⟩ := h.i; /-> l : ℝ;  p : 0 ≤ l;  i : Integrable (fun x => ex (-l * ‖x‖) * k x) volume -/ exact ⟨l,p,by simpa using i.abs⟩
lemma Dec.ik {k : E → ℝ} (h : Dec f) (K : Ker k) : Integrable fun x => f x * k x := by
  obtain ⟨l,p,i⟩ := K.ia; obtain ⟨C,H⟩ := h.b l p
  --> l : ℝ;  p : 0 ≤ l;  i : Integrable (fun x => ex (-l * ‖x‖) * |k x|) volume;  C : ℝ
  --> H : ∀ (x : E), |f x| ≤ C * ex (-l * ‖x‖)
  refine (i.const_mul C).mono' (h.c.measurable.mul K.m).aestronglyMeasurable (.of_forall fun x => ?_)
  --> x : E  ⊢ ‖f x * k x‖ ≤ C * (ex (-l * ‖x‖) * |k x|)
  rw [Real.norm_eq_abs,abs_mul,← mul_assoc]; gcongr; /-> ⊢ |f x| ≤ C * ex (-l * ‖x‖) -/ apply H
lemma Dec.i (h : Dec f) : Integrable f := by simpa using h.ik .one
lemma Pol.ker (h : Pol f) : Ker f := by
  obtain ⟨a,C,q,H⟩ := h.b
  --> a C : ℝ;  q : 0 ≤ a;  H : ∀ (x : E), |f x| ≤ C * ex (a * ‖x‖)
  refine .of h.c.measurable (a+(Module.finrank ℝ E+1)) (by positivity) (iexp.const_mul C) fun x => ?_
  --> x : E
  --> ⊢ ex (-(a + (↑(Module.finrank ℝ E) + 1)) * ‖x‖) * |f x| ≤ C * ex (-(↑(Module.finrank ℝ E) + 1) * ‖x‖)
  grw [H x]; rw [mul_left_comm,← Real.exp_add]; apply le_of_eq; congr 2; /-> ⊢ -(a + (↑(Module.finrank ℝ E) + 1)) * ‖x‖ + a * ‖x‖ = -(↑(Module.finrank ℝ E) + 1) * ‖x‖ -/ ring
lemma Ker.add (h : Ker f) (k : Ker g) : Ker fun x => f x + g x := by
  obtain ⟨a,p,i⟩ := h.ia; obtain ⟨b,q,j⟩ := k.ia
  --> a : ℝ;  p : 0 ≤ a;  i : Integrable (fun x => ex (-a * ‖x‖) * |f x|) volume;  b : ℝ;  q : 0 ≤ b
  --> j : Integrable (fun x => ex (-b * ‖x‖) * |g x|) volume
  refine .of (h.m.add k.m) (a+b) (by positivity) (i.fun_add j) fun x => ?_
  --> x : E  ⊢ ex (-(a + b) * ‖x‖) * |f x + g x| ≤ ex (-a * ‖x‖) * |f x| + ex (-b * ‖x‖) * |g x|
  grw [abs_add_le]; rw [mul_add]; /-> ⊢ ex (-(a + b) * ‖x‖) * |f x| + ex (-(a + b) * ‖x‖) * |g x| ≤ ex (-a * ‖x‖) * |f x| + ex (-b * ‖x‖) * |g x| -/ gcongr <;> linarith
lemma Ker.mul (h : Ker f) (c : ℝ) : Ker fun x => c * f x := by
  obtain ⟨a,p,i⟩ := h.i
  --> a : ℝ;  p : 0 ≤ a;  i : Integrable (fun x => ex (-a * ‖x‖) * f x) volume
  exact ⟨h.m.const_mul c,a,p,by simpa only [mul_left_comm] using i.const_mul c⟩
lemma Ker.comp (h : Ker f) (p : F → E) (m : MeasurePreserving p) (K D : ℝ) (k0 : 0 ≤ K) (b : ∀ x, ‖p x‖ ≤ K*‖x‖+D) : Ker fun x => f (p x) := by
  obtain ⟨a,q,i⟩ := h.ia
  --> a : ℝ;  q : 0 ≤ a;  i : Integrable (fun x => ex (-a * ‖x‖) * |f x|) volume
  refine .of (h.m.comp m.measurable) (a*K) (by positivity) ((m.integrable_comp_of_integrable i).const_mul (ex (a*D))) fun x => ?_
  --> x : F  ⊢ ex (-(a * K) * ‖x‖) * |f (p x)| ≤ ex (a * D) * ((fun x => ex (-a * ‖x‖) * |f x|) ∘ p) x
  simp only [Function.comp]; rw [← mul_assoc,← Real.exp_add]; gcongr ex ?_ * _; /-> ⊢ -(a * K) * ‖x‖ ≤ a * D + -a * ‖p x‖ -/ nlinarith [b x]
lemma Ker.snd (h : Ker f) : Ker fun z : F × E => f z.2 := by
  obtain ⟨a,q,i⟩ := h.ia
  --> a : ℝ;  q : 0 ≤ a;  i : Integrable (fun x => ex (-a * ‖x‖) * |f x|) volume
  refine .of (h.m.comp measurable_snd) (a+(Module.finrank ℝ F+1)) (by positivity) ((iexp (E := F)).mul_prod i) fun x => ?_
  --> x : F × E
  --> ⊢ ex (-(a + (↑(Module.finrank ℝ F) + 1)) * ‖x‖) * |f x.2| ≤ ex (-(↑(Module.finrank ℝ F) + 1) * ‖x.1‖) * (ex (-a * ‖x.2‖) * |f x.2|)
  rw [← mul_assoc,← Real.exp_add]; gcongr ex ?_ * _; /-> ⊢ -(a + (↑(Module.finrank ℝ F) + 1)) * ‖x‖ ≤ -(↑(Module.finrank ℝ F) + 1) * ‖x.1‖ + -a * ‖x.2‖ -/ nlinarith [norm_fst_le x,norm_snd_le x,(Module.finrank ℝ F).cast_nonneg (α := ℝ)]
lemma Ker.shift (h : Ker f) (P : E) : Ker fun x => f (x-P) := h.comp _ (measurePreserving_sub_right _ P) 1 ‖P‖ zero_le_one fun x => by simpa using norm_sub_le x P
lemma Ker.skew (h : Ker f) (c : F → E) (m : Measurable c) (b : ∀ x, ‖c x‖ ≤ ‖x‖) : Ker fun z : F × E => f (z.2 - c z.1) := by
  refine (h.snd (F := F)).comp (fun z : F × E => (z.1,z.2-c z.1)) ((MeasurePreserving.id volume).skew_product (g := fun a y => y - c a) (measurable_snd.sub (m.comp measurable_fst)) (.of_forall fun a => map_sub_right_eq_self _ _)) 2 0 (by simp) fun z => ?_
  --> z : F × E  ⊢ ‖(z.1, z.2 - c z.1)‖ ≤ 2 * ‖z‖ + 0
  apply max_le <;> dsimp only <;> linarith [norm_fst_le z,norm_snd_le z,b z.1,norm_nonneg z,norm_sub_le z.2 (c z.1)]
lemma Dec.intk {f : E × F → ℝ} {k : F → ℝ} (h : Dec f) (K : Ker k) : Dec fun x => ∫ y, f (x,y) * k y := by
  obtain ⟨l,p,i⟩ := K.ia
  --> l : ℝ;  p : 0 ≤ l;  i : Integrable (fun x => ex (-l * ‖x‖) * |k x|) volume
  have B (a : ℝ) (q : 0 ≤ a) : ∃ C, ∀ x y, ‖f (x,y) * k y‖ ≤ C*ex (-a*‖x‖)*(ex (-l*‖y‖)*|k y|) := by
    obtain ⟨C,H⟩ := h.dom a q l p
    --> C : ℝ;  H : ∀ (z : E × F), |f z| ≤ C * ex (-a * ‖z.1‖) * ex (-l * ‖z.2‖)
    exact ⟨C,fun x y => by rw [Real.norm_eq_abs,abs_mul,← mul_assoc]; gcongr; /-> x : E;  y : F  ⊢ |f (x, y)| ≤ C * ex (-a * ‖x‖) * ex (-l * ‖y‖) -/ apply H⟩
  constructor
  --> ⊢ Continuous fun x => ∫ (y : F), f (x, y) * k y
  · obtain ⟨C,H⟩ := B 0 le_rfl
    --> C : ℝ;  H : ∀ (x : E) (y : F), ‖f (x, y) * k y‖ ≤ C * ex (-0 * ‖x‖) * (ex (-l * ‖y‖) * |k y|)
    exact continuous_of_dominated (fun x => ((h.r x).ik K).1) (fun x => .of_forall fun y => by simpa using H x y) (i.const_mul C) (.of_forall fun y => (h.l y).c.mul continuous_const)
  --> ⊢ ∀ (k_1 : ℝ), 0 ≤ k_1 → ∃ C, ∀ (x : E), |∫ (y : F), f (x, y) * k y| ≤ C * ex (-k_1 * ‖x‖)
  · intro a q; obtain ⟨C,H⟩ := B a q
    --> a : ℝ;  q : 0 ≤ a;  C : ℝ
    --> H : ∀ (x : E) (y : F), ‖f (x, y) * k y‖ ≤ C * ex (-a * ‖x‖) * (ex (-l * ‖y‖) * |k y|)
    --> ⊢ ∃ C, ∀ (x : E), |∫ (y : F), f (x, y) * k y| ≤ C * ex (-a * ‖x‖)
    exact ⟨C*∫ y, ex (-l*‖y‖)*|k y|,fun x => (norm_integral_le_of_norm_le (i.const_mul _) (.of_forall (H x))).trans (by rw [integral_const_mul,mul_right_comm])⟩
lemma Dec.int {f : E × F → ℝ} (h : Dec f) : Dec fun x => ∫ y, f (x,y) := by simpa using h.intk .one
lemma Dec.fub {f : E × F → ℝ} {k : F → ℝ} (h : Dec f) (K : Ker k) : ∫ x, ∫ y, f (x,y) * k y = ∫ y, (∫ x, f (x,y)) * k y := by
  simp_rw [← integral_mul_const]; /-> ⊢ ∫ (x : E) (y : F), f (x, y) * k y = ∫ (y : F) (a : E), f (a, y) * k y -/ exact integral_integral_swap (h.ik K.snd)
lemma ip {f : E × F → ℝ} (h : Integrable f) : ∫ z, f z = ∫ x, ∫ y, f (x,y) := integral_prod f h
lemma ip' {f : E × F → ℝ} (h : Integrable f) : ∫ z, f z = ∫ y, ∫ x, f (x,y) := integral_prod_symm f h
lemma ipm (f : E → ℝ) (g : F → ℝ) : ∫ z : E × F, f z.1 * g z.2 = (∫ x, f x) * ∫ y, g y := integral_prod_mul f g
lemma isw (f : E × E → ℝ) : ∫ z : E × E, f (z.2,z.1) = ∫ z, f z := integral_prod_swap f
lemma Ker.inv : Ker fun x : Space => ‖x‖⁻¹ := by
  have : IntegrableOn (fun x : Space => ‖x‖⁻¹) (Metric.ball 0 1) := integrableOn_ball_of_norm_le_rpow (C := 1) (α := 1) (by simp) (by simp) (.of_forall fun x => by simp [Real.rpow_neg_one]) measurable_norm.inv.aestronglyMeasurable
  refine .of (by fun_prop) (Module.finrank ℝ Space+1) (by positivity) ((this.integrable_indicator Metric.isOpen_ball.measurableSet).fun_add iexp) fun x => ?_
  --> x : Space
  --> ⊢ ex (-(↑(Module.finrank ℝ Space) + 1) * ‖x‖) * |‖x‖⁻¹| ≤ (Metric.ball 0 1).indicator (fun x => ‖x‖⁻¹) x + ex (-(↑(Module.finrank ℝ Space) + 1) * ‖x‖)
  by_cases h : ‖x‖ < 1
  --> h : ‖x‖ < 1
  · rw [Set.indicator_of_mem (by simpa),abs_inv,abs_norm]
    --> ⊢ ex (-(↑(Module.finrank ℝ Space) + 1) * ‖x‖) * ‖x‖⁻¹ ≤ ‖x‖⁻¹ + ex (-(↑(Module.finrank ℝ Space) + 1) * ‖x‖)
    exact le_add_of_le_of_nonneg (mul_le_of_le_one_left (by positivity) (Real.exp_le_one_iff.2 (by rw [neg_mul,neg_nonpos]; positivity))) (by positivity)
  --> h : ¬‖x‖ < 1
  · rw [Set.indicator_of_notMem (by simpa using h),abs_inv,abs_norm,zero_add]
    --> ⊢ ex (-(↑(Module.finrank ℝ Space) + 1) * ‖x‖) * ‖x‖⁻¹ ≤ ex (-(↑(Module.finrank ℝ Space) + 1) * ‖x‖)
    exact mul_le_of_le_one_right (by positivity) (inv_le_one_of_one_le₀ (by linarith))
lemma Ker.nrm : Ker fun x : Space => ‖x‖ := by simpa using (Pol.norm (0:Space)).ker
lemma Ker.two {k : ℝ → ℝ} (h : Ker fun x : Space => k ‖x‖) : Ker fun z : Space × Space => k ‖z.1-z.2‖ := by
  simpa only [id,norm_sub_rev] using h.skew id measurable_id (fun _ => le_rfl)
lemma ae1 (P : Space) : ∀ᵐ x : Space, 0 < ‖x-P‖ := (volume.ae_ne P).mono fun x h => norm_sub_pos_iff.2 h
lemma ae2 : ∀ᵐ z : Space × Space, 0 < ‖z.1-z.2‖ := …  -- left out, as it's much like another proof

def dv (v : E) (f : E → ℝ) (x : E) : ℝ := fderiv ℝ f x v
abbrev Ci (f : E → ℝ) := ContDiff ℝ (⊤:ℕ∞) f
lemma cid (h : Ci f) : Differentiable ℝ f := h.differentiable (by simp)
lemma cic (h : Ci f) (v) : Continuous (dv v f) := (h.continuous_fderiv (by simp)).clm_apply continuous_const
lemma dcs (h : Ci f) (c : HasCompactSupport f) (v) : Dec (dv v f) := .cs (cic h v) (c.fderiv_apply ℝ v)
lemma dv_line (h : Differentiable ℝ f) (x v : E) (t : ℝ) : HasDerivAt (fun t : ℝ => f (x+t•v)) (dv v f (x+t•v)) t := …  -- left out, as it's much like another proof
lemma dv_eq (h : Differentiable ℝ f) {x v : E} (k : HasDerivAt (fun t : ℝ => f (x+t•v)) d 0) : dv v f x = d := by
  simpa using (dv_line h x v 0).unique k
lemma dv_mul (h : Differentiable ℝ f) (k : Differentiable ℝ g) (v x) : dv v (fun x => f x * g x) x = f x * dv v g x + g x * dv v f x := by
  simp [dv,fderiv_fun_mul (h x) (k x)]
lemma dv_sum {ι : Type} (s : Finset ι) (c : ι → ℝ) {f : ι → E → ℝ} (h : ∀ i, Differentiable ℝ (f i)) (v x) : dv v (fun x => ∑ i ∈ s, c i * f i x) x = ∑ i ∈ s, c i * dv v (f i) x := by
  simp [dv,(HasFDerivAt.fun_sum (u := s) fun i _ => (h i x).hasFDerivAt.const_mul (c i)).fderiv]
lemma dv_cm (h : Differentiable ℝ f) (c : ℝ) (v x) : dv v (fun x => c * f x) x = c * dv v f x := by
  simp [dv,fderiv_const_mul (h x)]
lemma cut0 (b : Dec g) (h : Integrable f) : Continuous fun t : ℝ => ∫ x, g (t•x) * f x := by
  obtain ⟨C,H⟩ := b.bd; have := b.c
  --> C : ℝ;  H : ∀ (x : E), |g x| ≤ C;  this : Continuous g
  exact continuous_of_dominated (bound := fun x => C*‖f x‖) (fun t => (Continuous.aestronglyMeasurable (by fun_prop)).mul h.1) (fun t => .of_forall fun x => by rw [norm_mul]; gcongr; apply H) (h.norm.const_mul C) (.of_forall fun x => by fun_prop)
lemma cut1 (a : Ci g) (b : HasCompactSupport g) (h : Ci f) (d : Dec f) {v} (e : Dec (dv v f)) : Continuous fun t : ℝ => ∫ x, dv v (fun x => g (t•x) * f x) x ^ 2 := by
  have D := Dec.cs a.continuous b; have D' := dcs a b v
  --> D : Dec g;  D' : Dec (dv v g)
  have I {g f : E → ℝ} (t : ℝ) (b : Dec g) (h : Dec f) : Dec fun x => g (t•x) * f x := .lum (Pol.bcf b.B (by fun_prop)) h
  refine (((cut0 D.sq e.sq.i).fun_add ((continuous_id'.const_mul 2).fun_mul (cut0 (D.mul D'.pol) (d.mul e.pol).i))).fun_add ((continuous_pow 2).fun_mul (cut0 D'.sq d.sq.i))).congr fun t => ?_
  --> t : ℝ
  --> ⊢ ((∫ (x : E), g (t • x) ^ 2 * dv v f x ^ 2) + 2 * t * ∫ (x : E), g (t • x) * dv v g (t • x) * (f x * dv v f x)) + t ^ 2 * ∫ (x : E), dv v g (t • x) ^ 2 * f x ^ 2 = …
  have i1 := (I t D.sq e.sq).i; have i2 := (I t (D.mul D'.pol) (d.mul e.pol)).i.const_mul (2*t)
  --> i1 : Integrable (fun x => g (t • x) ^ 2 * dv v f x ^ 2) volume
  --> i2 : Integrable (fun x => 2 * t * (g (t • x) * dv v g (t • x) * (f x * dv v f x))) volume
  rw [← integral_const_mul,← integral_const_mul,← integral_add i1 i2,← integral_add (i1.fun_add i2) ((I t D'.sq d.sq).i.const_mul _)]
  --> ⊢ ∫ (a : E), g (t • a) ^ 2 * dv v f a ^ 2 + 2 * t * (g (t • a) * dv v g (t • a) * (f a * dv v f a)) + t ^ 2 * (dv v g (t • a) ^ 2 * f a ^ 2) = …
  congr 1; ext x
  --> x : E
  --> ⊢ g (t • x) ^ 2 * dv v f x ^ 2 + 2 * t * (g (t • x) * dv v g (t • x) * (f x * dv v f x)) + t ^ 2 * (dv v g (t • x) ^ 2 * f x ^ 2) = …
  rw [dv_mul (f := fun x => g (t•x)) ((cid a).comp (by fun_prop)) (cid h)]; simp [dv,fderiv_comp_smul]; /-> ⊢ g (t • x) ^ 2 * (fderiv ℝ f x) v ^ 2 + 2 * t * (g (t • x) * (fderiv ℝ g (t • x)) v * (f x * (fderiv ℝ f x) v)) + t ^ 2 * ((fderiv ℝ g (t • x)) v ^ 2 * f x ^ 2) = (g (t • x) * (fderiv ℝ f x) v + f x * (t * (fderiv ℝ g (t • x)) v)) ^ 2 -/ ring
lemma lim0 {f : ℝ → ℝ} (c : Continuous f) (h : ∀ t, t ≠ 0 → 0 ≤ f t) : 0 ≤ f 0 :=
  (isClosed_le continuous_const c).closure_subset_iff.2 (show {0}ᶜ ⊆ {b | 0 ≤ f b} from h) (dense_compl_singleton (0:ℝ) 0)
lemma bump : ∃ g : E → ℝ, Ci g ∧ HasCompactSupport g ∧ g 0 = 1 :=
  let b : ContDiffBump (0:E) := default
  ⟨b,b.contDiff,b.hasCompactSupport,b.one_of_mem_closedBall (by simp [b.rIn_pos.le])⟩
end
syntax "dec0" : tactic
macro_rules | `(tactic| dec0) => `(tactic| first | assumption | (apply_assumption -exfalso -symm; done))
syntax "dec" : tactic
macro_rules | `(tactic| dec) => `(tactic| with_reducible first
  | dec0 | exact Pol.const _ | exact Pol.norm _ | exact Pol.co _ | (apply Dec.pol; dec0)
  | ((first | apply Dec.add | apply Dec.sub | apply Dec.neg | apply Dec.sq | apply Dec.div | (apply Dec.sum; intro) | apply Pol.add | apply Pol.sub | apply Pol.neg | apply Pol.sq | apply Pol.div | apply Pol.mul | apply Dec.i | apply Dec.mul) <;> dec)
  | (apply Dec.lum <;> dec) | (apply Dec.pol; dec))
macro "icg" x:ident : tactic => `(tactic| (refine integral_congr_ae (.of_forall fun $x => ?_); try dsimp only))
macro "scg" x:ident h:ident : tactic => `(tactic| (refine Finset.sum_congr rfl fun $x $h => ?_))
macro "scr" : tactic => `(tactic| ((repeat (with_reducible_and_instances refine Finset.sum_congr rfl fun _ _ => ?_)); try ring))
end
section
abbrev Vc := ℕ → ℝ
abbrev Mt := ℕ → ℕ → ℝ
def dot (n : ℕ) (x y : Vc) : ℝ := ∑ i ∈ range n, x i * y i
def bil (n m : ℕ) (A : Mt) (x y : Vc) : ℝ := ∑ i ∈ range n, ∑ j ∈ range m, x i * A i j * y j
def tv (K : ℕ) (C : Mt) (x : Vc) : Vc := fun i => ∑ k ∈ range K, x k * C k i
def mt (n : ℕ) (A B : Mt) : Mt := fun i j => ∑ k ∈ range n, A i k * B j k
def cg (n : ℕ) (A C D : Mt) : Mt := mt n C (mt n D A)
def dl (i j : ℕ) : ℝ := if i = j then 1 else 0
def Psd (n : ℕ) (A : Mt) := ∀ x, 0 ≤ bil n n A x x
def wt (i j : ℕ) : ℝ := if i = j then 0.5 else 1
def tri (A : Mt) : Mt := fun i j => if j ≤ i then 2 * wt i j * A i j else 0
def pad (o K : ℕ) (f : Vc) : Vc := fun k => if o ≤ k ∧ k < o+K then f (k-o) else 0
def emb (o K p L : ℕ) (A : Mt) : Mt := fun k l => pad o K (fun i => pad p L (A i) l) k
def cat (n : ℕ) (x y : Vc) : Vc := fun k => if k < n then x k else y (k-n)
lemma dotc : dot n x y = dot n y x := by simp only [dot,mul_comm]
lemma bil_add {A B : Mt} : bil n m (fun i j => A i j+B i j) x y = bil n m A x y+bil n m B x y := by simp only [bil,mul_add,add_mul,sum_add_distrib]
lemma bil_sub {A B : Mt} : bil n m (fun i j => A i j-B i j) x y = bil n m A x y-bil n m B x y := by simp only [bil,mul_sub,sub_mul,sum_sub_distrib]
lemma bil_mul {A : Mt} {c : ℝ} : bil n m (fun i j => c*A i j) x y = c*bil n m A x y := by simp only [bil,mul_sum]; /-> ⊢ ∑ x_1 ∈ range n, ∑ x_2 ∈ range m, x x_1 * (c * A x_1 x_2) * y x_2 = ∑ x_1 ∈ range n, ∑ i ∈ range m, c * (x x_1 * A x_1 i * y i) -/ scr
lemma bil_div {A : Mt} {c : ℝ} : bil n m (fun i j => A i j/c) x y = bil n m A x y/c := by simp only [bil,sum_div]; /-> ⊢ ∑ x_1 ∈ range n, ∑ x_2 ∈ range m, x x_1 * (A x_1 x_2 / c) * y x_2 = ∑ x_1 ∈ range n, ∑ i ∈ range m, x x_1 * A x_1 i * y i / c -/ scr
lemma bil_sum {A : ℕ → Mt} {s : Finset ℕ} : bil n m (fun i j => ∑ k ∈ s, A k i j) x y = ∑ k ∈ s, bil n m (A k) x y := by simp only [bil,mul_sum,sum_mul]; /-> ⊢ ∑ x_1 ∈ range n, ∑ x_2 ∈ range m, ∑ i ∈ s, x x_1 * A i x_1 x_2 * y x_2 = ∑ k ∈ s, ∑ i ∈ range n, ∑ j ∈ range m, x i * A k i j * y j -/ exact sum_comm_cycle
lemma bil_t (A : Mt) : bil n m A x y = bil m n (fun i j => A j i) y x := by unfold bil; rw [sum_comm]; /-> ⊢ ∑ y_1 ∈ range m, ∑ x_1 ∈ range n, x x_1 * A x_1 y_1 * y y_1 = ∑ i ∈ range m, ∑ j ∈ range n, y i * (fun i j => A j i) i j * x j -/ scr
lemma bil_dg (d : Vc) : bil n n (fun i j => d i*dl i j) x y = ∑ i ∈ range n, x i*d i*y i := by unfold bil; scg i h; /-> i : ℕ;  h : i ∈ range n  ⊢ ∑ j ∈ range n, x i * (fun i j => d i * dl i j) i j * y j = x i * d i * y i -/ simp [dl,h]
lemma bil_dl : bil n n dl x y = dot n x y := by simpa [dot] using bil_dg (n := n) (x := x) (y := y) 1
lemma bil_c {A B : Mt} (h : ∀ i < n, ∀ j < m, A i j = B i j) : bil n m A x y = bil n m B x y := by unfold bil; scg i a; scg j b; rw [h i (mem_range.1 a) j (mem_range.1 b)]
lemma bil_tv : bil n m A x y = dot m (tv n A x) y := by simp only [bil,dot,tv,sum_mul]; /-> ⊢ ∑ i ∈ range n, ∑ j ∈ range m, x i * A i j * y j = ∑ i ∈ range m, ∑ i_1 ∈ range n, x i_1 * A i_1 i * y i -/ exact sum_comm
lemma bil_d : bil n m A x y = dot n x (fun i => dot m y (A i)) := by simp only [bil,dot,mul_sum]; /-> ⊢ ∑ i ∈ range n, ∑ j ∈ range m, x i * A i j * y j = ∑ i ∈ range n, ∑ i_1 ∈ range m, x i * (y i_1 * A i i_1) -/ scr
lemma dot_tv : dot m (tv n A x) y = dot n x (fun i => dot m y (A i)) := by rw [← bil_tv,bil_d]
lemma bil_mt : bil K L (mt n C D) x y = dot n (tv K C x) (tv L D y) := by
  unfold mt; rw [bil_sum]; unfold dot tv bil; scg k h; rw [sum_mul_sum]; /-> k : ℕ;  h : k ∈ range n  ⊢ ∑ i ∈ range K, ∑ j ∈ range L, x i * (fun i j => C i k * D j k) i j * y j = ∑ i ∈ range K, ∑ j ∈ range L, x i * C i k * (y j * D j k) -/ scr
lemma tv_mt : tv L (mt n D A) y i = dot n (tv L D y) (A i) := by rw [dot_tv]; /-> ⊢ tv L (mt n D A) y i = dot L y fun i_1 => dot n (A i) (D i_1) -/ simp only [tv,mt,dot,mul_comm]
lemma bil_cg : bil K L (cg n A C D) x y = bil n n A (tv K C x) (tv L D y) := by
  rw [cg,bil_mt,bil_d]; congr 1; ext; /-> ⊢ tv L (mt n D A) y x✝ = dot n (tv L D y) (A x✝) -/ exact tv_mt
lemma cg_eq : cg n A C D k l = bil n n A (C k) (D l) := by rw [bil_d]; /-> ⊢ cg n A C D k l = dot n (C k) fun i => dot n (D l) (A i) -/ rfl
lemma stri (n) (f : Mt) : ∑ i ∈ range n, ∑ j ∈ range n, f i j = ∑ i ∈ range n, ∑ j ∈ range (i+1), wt i j*(f i j+f j i) := by
  induction n with
  --> ⊢ ∑ i ∈ range 0, ∑ j ∈ range 0, f i j = ∑ i ∈ range 0, ∑ j ∈ range (i + 1), wt i j * (f i j + f j i)
  | zero => simp
  | succ n h =>
    --> h : ∑ i ∈ range n, ∑ j ∈ range n, f i j = ∑ i ∈ range n, ∑ j ∈ range (i + 1), wt i j * (f i j + f j i)
    --> ⊢ ∑ i ∈ range (n + 1), ∑ j ∈ range (n + 1), f i j = ∑ i ∈ range (n + 1), …
    conv_rhs => rw [sum_range_succ,← h,sum_range_succ]
    --> ⊢ … = ∑ i ∈ range n, ∑ j ∈ range n, f i j + (∑ x ∈ range n, wt n x * (f n x + f x n) + wt n n * (f n n + f n n))
    have : ∑ j ∈ range n, wt n j*(f n j+f j n) = ∑ j ∈ range n, (f n j+f j n) := by scg j a; /-> j : ℕ;  a : j ∈ range n  ⊢ wt n j * (f n j + f j n) = f n j + f j n -/ simp [wt,(mem_range.1 a).ne']
    rw [this]; simp [sum_range_succ,sum_add_distrib,wt]; /-> ⊢ ∑ x ∈ range n, ∑ j ∈ range n, f x j + ∑ j ∈ range n, f n j + (∑ x ∈ range n, f x n + f n n) = ∑ x ∈ range n, ∑ j ∈ range n, f x j + (∑ j ∈ range n, f n j + ∑ x ∈ range n, f x n + 0.5 * (f n n + f n n)) -/ ring
lemma bil_tri {A : Mt} (h : ∀ i j, A i j = A j i) : bil n n (tri A) x x = bil n n A x x := by
  unfold bil; rw [stri,stri]; scg i a; scg j b
  --> i : ℕ;  a : i ∈ range n;  j : ℕ;  b : j ∈ range (i + 1)
  --> ⊢ wt i j * (x i * tri A i j * x j + x j * tri A j i * x i) = wt i j * (x i * A i j * x j + x j * A j i * x i)
  rcases (Nat.lt_succ_iff.1 (mem_range.1 b)).eq_or_lt with rfl | e
  --> a : j ∈ range n;  b : j ∈ range (j + 1)
  --> ⊢ wt j j * (x j * tri A j j * x j + x j * tri A j j * x j) = wt j j * (x j * A j j * x j + x j * A j j * x j)
  · simp [tri,wt]; /-> ⊢ x j * (2 * 0.5 * A j j) * x j + x j * (2 * 0.5 * A j j) * x j = x j * A j j * x j + x j * A j j * x j ∨ 0.5 = 0 -/ norm_num
  --> e : j < i
  · simp [tri,wt,e.le,e.ne',e.not_ge,h j i]; /-> ⊢ x i * (2 * A i j) * x j = x i * A i j * x j + x j * A i j * x i -/ ring
lemma spad (h : o+K ≤ D) (X f : Vc) : ∑ k ∈ range D, X k*pad o K f k = ∑ i ∈ range K, X (o+i)*f i := by
  simp only [pad,mul_ite,mul_zero]; rw [← sum_filter,show filter _ (range D) = Ico o (o+K) by ext; simp; omega,sum_Ico_eq_sum_range]; /-> ⊢ ∑ k ∈ range (o + K - o), X (o + k) * f (o + k - o) = ∑ i ∈ range K, X (o + i) * f i -/ simp
def At (D : ℕ) (X : Vc) (o K : ℕ) (x : Vc) := o+K ≤ D ∧ ∀ i < K, X (o+i) = x i
lemma At.s (h : At D X o K x) (f) : ∑ k ∈ range D, X k*pad o K f k = ∑ i ∈ range K, x i*f i := by
  rw [spad h.1]; scg i a; /-> i : ℕ;  a : i ∈ range K  ⊢ X (o + i) * f i = x i * f i -/ rw [h.2 i (mem_range.1 a)]
lemma At.b (h : At D X o K x) (k : At D X p L y) (A) : bil D D (emb o K p L A) X X = bil K L A x y := by
  rw [bil_d,bil_d]; unfold dot; rw [← h.s]; scg i a; congr 1; unfold emb; rw [pad.eq_1 o K]
  --> i : ℕ;  a : i ∈ range D
  --> ⊢ (fun i => ∑ i_1 ∈ range D, X i_1 * pad o K (fun i => pad p L (A i) i_1) i) i = if o ≤ i ∧ i < o + K then ∑ i_1 ∈ range L, y i_1 * A (i - o) i_1 else 0
  simp only [pad.eq_1 o K]; split_ifs
  --> h✝ : o ≤ i ∧ i < o + K
  --> ⊢ ∑ x ∈ range D, X x * pad p L (A (i - o)) x = ∑ i_1 ∈ range L, y i_1 * A (i - o) i_1
  · exact k.s _
  --> h✝ : ¬(o ≤ i ∧ i < o + K)  ⊢ ∑ x ∈ range D, X x * 0 = 0
  · simp
lemma sdl (h : i < n) (f : Vc) : ∑ k ∈ range n, f k*dl k i = f i := by simp [dl,h]
def lc {X : Type} (n : ℕ) (f : ℕ → X → ℝ) (c : Vc) (x : X) : ℝ := ∑ i ∈ range n, c i*f i x
lemma lc_lc {X : Type} (f : ℕ → X → ℝ) (C : Mt) : lc K (fun k => lc n f (C k)) c = lc n f (tv K C c) := by
  ext x; simp only [lc,tv,mul_sum,sum_mul,mul_assoc]; /-> x : X  ⊢ ∑ i ∈ range K, ∑ i_1 ∈ range n, c i * (C i i_1 * f i_1 x) = ∑ i ∈ range n, ∑ x_1 ∈ range K, c x_1 * (C x_1 i * f i x) -/ exact sum_comm
section
variable {E : Type} [NormedAddCommGroup E] [NormedSpace ℝ E] [FiniteDimensional ℝ E] [MeasureSpace E] [BorelSpace E] [(volume : Measure E).IsAddHaarMeasure] {k : E → ℝ}
lemma Dec.lc {f : ℕ → E → ℝ} (h : ∀ i, Dec (f i)) (n c) : Dec (lc n f c) := by unfold Z.lc; /-> ⊢ Dec fun x => ∑ i ∈ range n, c i * f i x -/ dec
lemma isum {X ι : Type} [MeasureSpace X] {f : ι → X → ℝ} (h : ∀ i, Integrable (f i)) (s : Finset ι) (c : ι → ℝ) : ∫ x, ∑ i ∈ s, c i*f i x = ∑ i ∈ s, c i*∫ x, f i x := by
  rw [integral_finset_sum _ fun i _ => (h i).const_mul _]; /-> ⊢ ∑ i ∈ s, ∫ (a : X), c i * f i a = ∑ i ∈ s, c i * ∫ (x : X), f i x -/ simp only [integral_const_mul]
lemma ibil {X : Type} [MeasureSpace X] {f : ℕ → ℕ → X → ℝ} (h : ∀ i j, Integrable (f i j)) : ∫ z, bil n m (fun i j => f i j z) x y = bil n m (fun i j => ∫ z, f i j z) x y := by
  simp only [bil_d,dot]; rw [isum fun i => integrable_finset_sum _ fun j _ => (h i j).const_mul _]; /-> ⊢ ∑ i ∈ range n, x i * ∫ (x : X), ∑ i_1 ∈ range m, y i_1 * f i i_1 x = ∑ x_1 ∈ range n, x x_1 * ∑ x ∈ range m, y x * ∫ (z : X), f x_1 x z -/ simp only [isum (h _)]
/-- A symmetric bilinear form on the functions satisfying `P`. -/
structure Bl (P : (E → ℝ) → Prop) (B : (E → ℝ) → (E → ℝ) → ℝ) : Prop where
  z : P fun _ => 0
  p : ∀ {f g} (c : ℝ), P f → P g → P fun x => f x+c*g x
  s : ∀ f g, B f g = B g f
  a : ∀ {f g h} (c : ℝ), P f → P g → P h → B (fun x => f x+c*g x) h = B f h+c*B g h
variable {P : (E → ℝ) → Prop} {B} (b : Bl P B) {ι : Type}
include b
lemma Bl.su {f : ι → E → ℝ} (h : ∀ i, P (f i)) (s : Finset ι) (c : ι → ℝ) : P (fun x => ∑ i ∈ s, c i*f i x) ∧ ∀ g, P g → B (fun x => ∑ i ∈ s, c i*f i x) g = ∑ i ∈ s, c i*B (f i) g := by
  classical
  induction s using Finset.induction with
  --> ⊢ (P fun x => ∑ i ∈ ∅, c i * f i x) ∧ ∀ (g : E → ℝ), P g → B (fun x => ∑ i ∈ ∅, c i * f i x) g = ∑ i ∈ ∅, c i * B (f i) g
  | empty => exact ⟨b.z,fun g k => by simpa using b.a 1 b.z b.z k⟩
  | insert a s n i =>
    --> a : ι;  n : a ∉ s
    --> i : (P fun x => ∑ i ∈ s, c i * f i x) ∧ ∀ (g : E → ℝ), P g → B (fun x => ∑ i ∈ s, c i * f i x) g = ∑ i ∈ s, c i * B (f i) g
    --> ⊢ (P fun x => ∑ i ∈ insert a s, c i * f i x) ∧ ∀ (g : E → ℝ), P g → B (fun x => ∑ i ∈ insert a s, c i * f i x) g = ∑ i ∈ insert a s, c i * B (f i) g
    simp only [sum_insert n,add_comm (c a*_)]
    --> ⊢ (P fun x => ∑ i ∈ s, c i * f i x + c a * f a x) ∧ ∀ (g : E → ℝ), P g → B (fun x => ∑ i ∈ s, c i * f i x + c a * f a x) g = ∑ i ∈ s, c i * B (f i) g + c a * B (f a) g
    exact ⟨b.p _ i.1 (h a),fun g k => by rw [b.a _ i.1 (h a) k,i.2 g k]⟩
variable {f g : ℕ → E → ℝ}
lemma Bl.pl (h : ∀ i, P (f i)) (n c) : P (lc n f c) := (b.su h _ _).1
lemma Bl.l (h : ∀ i, P (f i)) {g} (k : P g) : B (lc n f c) g = dot n c fun i => B (f i) g := (b.su h _ _).2 g k
lemma Bl.r (h : ∀ i, P (f i)) {g} (k : P g) : B g (lc n f c) = dot n c fun i => B g (f i) := by simp only [b.s g,b.l h k]
lemma Bl.gr (h : ∀ i, P (f i)) (k : ∀ i, P (g i)) : B (lc n f c) (lc m g d) = bil n m (fun i j => B (f i) (g j)) c d := by
  rw [b.l h (b.pl k _ _),bil_d]; /-> ⊢ (dot n c fun i => B (f i) (lc m g d)) = dot n c fun i => dot m d fun j => B (f i) (g j) -/ simp only [b.r k (h _)]
lemma Bl.ar {f g h} (c : ℝ) (p : P f) (q : P g) (r : P h) : B h (fun x => f x+c*g x) = B h f+c*B h g := by simp only [b.s h,b.a c p q r]
lemma Bl.sq {f g} (c : ℝ) (p : P f) (q : P g) : B (fun x => f x+c*g x) (fun x => f x+c*g x) = B f f+2*c*B f g+c^2*B g g := by
  rw [b.a c p q (b.p c p q),b.ar c p q p,b.ar c p q q,b.s g f]; /-> ⊢ B f f + c * B f g + c * (B f g + c * B g g) = B f f + 2 * c * B f g + c ^ 2 * B g g -/ ring
omit b
def Wk (k f g : E → ℝ) : ℝ := ∫ x, f x*g x*k x
def S (f g : E → ℝ) : ℝ := ∫ x, f x*g x
def Ck (k : E × E → ℝ) (f g : E → ℝ) : ℝ := ∫ z : E × E, f z.1*g z.2*k z
lemma Ker.bl (K : Ker k) : Bl Dec (Wk k) := by
  refine ⟨.zero,fun c p q => by dec,fun f g => by unfold Wk; icg x; ring,fun c p q r => ?_⟩
  --> c : ℝ;  p : Dec f✝;  q : Dec g✝;  r : Dec h✝
  --> ⊢ Wk k (fun x => f✝ x + c * g✝ x) h✝ = Wk k f✝ h✝ + c * Wk k g✝ h✝
  unfold Wk; rw [← integral_const_mul,← integral_add ((p.mul r.pol).ik K) (((q.mul r.pol).ik K).const_mul _)]; icg x; /-> x : E  ⊢ (f✝ x + c * g✝ x) * h✝ x * k x = f✝ x * h✝ x * k x + c * (g✝ x * h✝ x * k x) -/ ring
lemma bS : Bl Dec (S (E := E)) := by convert (Ker.one (E := E)).bl; ext; /-> x✝¹ x✝ : E → ℝ  ⊢ S x✝¹ x✝ = Wk (fun x => 1) x✝¹ x✝ -/ simp [S,Wk]
lemma Ker.cl {k : E × E → ℝ} (K : Ker k) (s : ∀ x y, k (x,y) = k (y,x)) : Bl Dec (Ck k) := by
  refine ⟨.zero,fun c p q => by dec,fun f g => by unfold Ck; rw [← isw]; icg x; rw [s]; ring,fun c p q r => ?_⟩
  --> f✝ g✝ h✝ : E → ℝ;  c : ℝ;  p : Dec f✝;  q : Dec g✝;  r : Dec h✝
  --> ⊢ Ck k (fun x => f✝ x + c * g✝ x) h✝ = Ck k f✝ h✝ + c * Ck k g✝ h✝
  unfold Ck; rw [← integral_const_mul,← integral_add ((p.ten r).ik K) (((q.ten r).ik K).const_mul _)]; icg x; /-> x : E × E  ⊢ (f✝ x.1 + c * g✝ x.1) * h✝ x.2 * k x = f✝ x.1 * h✝ x.2 * k x + c * (g✝ x.1 * h✝ x.2 * k x) -/ ring
end
end
section
abbrev Pt := ℕ → ℝ
def pt (P : Pt) : Space := WithLp.toLp 2 fun k => P k
def dd (P Q : Pt) : ℝ := ∑ k ∈ range 3, (P k - Q k)^2
def G (a : ℝ) (P : Pt) (x : Space) : ℝ := ex (-a*‖x-pt P‖^2)
def vol (a : ℝ) : ℝ := π/a * √(π/a)
def md (a : ℝ) (P : Pt) (b : ℝ) (Q : Pt) : Pt := fun k => (a*P k+b*Q k)/(a+b)
def kk (a : ℝ) (P : Pt) (b : ℝ) (Q : Pt) : ℝ := ex (-(a*b/(a+b))*dd P Q)
def eb (k : Fin 3) : Space := EuclideanSpace.single k 1
lemma ns (x : Space) : ‖x‖^2 = x 0^2+x 1^2+x 2^2 := by simp [EuclideanSpace.norm_sq_eq,Fin.sum_univ_three]
lemma s3 (f : ℕ → ℝ) : ∑ k ∈ range 3, f k = f 0+f 1+f 2 := by simp [sum_range_succ]
lemma nd (P Q) : ‖pt P-pt Q‖^2 = dd P Q := by simp [ns,dd,s3,pt]
lemma pt_s (x : Space) : ∃ P, x = pt P := ⟨fun k => x (Fin.ofNat 3 k),by ext k; /-> k : Fin 3  ⊢ x.ofLp k = (pt fun k => x.ofLp (Fin.ofNat 3 k)).ofLp k -/ simp [pt]⟩
lemma ddc (P Q) : dd P Q = dd Q P := by simp only [dd,s3]; /-> ⊢ (P 0 - Q 0) ^ 2 + (P 1 - Q 1) ^ 2 + (P 2 - Q 2) ^ 2 = (Q 0 - P 0) ^ 2 + (Q 1 - P 1) ^ 2 + (Q 2 - P 2) ^ 2 -/ ring
variable {a b c : ℝ}
lemma Gd (h : 0 < a) (P) : Dec (G a P) := (Dec.gs h).shift (-pt P)
lemma Gc (a P) : Ci (G a P) := (contDiff_const.mul ((contDiff_id.sub contDiff_const).norm_sq ℝ)).exp
lemma Gp (a P x) : 0 < G a P x := Real.exp_pos _
lemma volp (h : 0 < a) : 0 < vol a := by unfold vol; positivity
lemma GG (h : 0 < a+b) (P Q x) : G a P x * G b Q x = kk a P b Q * G (a+b) (md a P b Q) x := by
  obtain ⟨X,rfl⟩ := pt_s x
  --> X : Pt  ⊢ G a P (pt X) * G b Q (pt X) = kk a P b Q * G (a + b) (md a P b Q) (pt X)
  simp only [G,kk,← Real.exp_add,nd,dd,s3,md]; congr 1; field_simp; /-> ⊢ (-(a * ((X 0 - P 0) ^ 2 + (X 1 - P 1) ^ 2 + (X 2 - P 2) ^ 2)) + -(b * ((X 0 - Q 0) ^ 2 + (X 1 - Q 1) ^ 2 + (X 2 - Q 2) ^ 2))) * (a + b) = -(a * b * ((P 0 - Q 0) ^ 2 + (P 1 - Q 1) ^ 2 + (P 2 - Q 2) ^ 2)) + -((X 0 * (a + b) - (a * P 0 + b * Q 0)) ^ 2 + (X 1 * (a + b) - (a * P 1 + b * Q 1)) ^ 2 + (X 2 * (a + b) - (a * P 2 + b * Q 2)) ^ 2) -/ ring
lemma r32 (h : 0 < a) : (π/a)^((3:ℝ)/2) = vol a := by
  rw [vol,Real.sqrt_eq_rpow,← Real.rpow_one_add' (by positivity) (by norm_num)]; norm_num
lemma Gi (h : 0 < a) (P) : ∫ x, G a P x = vol a := by
  unfold G; rw [integral_sub_right_eq_self (fun x : Space => ex (-a*‖x‖^2)),GaussianFourier.integral_rexp_neg_mul_sq_norm h]; /-> ⊢ (π / a) ^ (↑(Module.finrank ℝ Space) / 2) = vol a -/ simpa using r32 h
lemma GGk (h : 0 < a+b) (P Q) (k : Space → ℝ) : ∫ x, G a P x * G b Q x * k x = kk a P b Q * ∫ x, G (a+b) (md a P b Q) x * k x := by
  simp only [GG h,mul_assoc,integral_const_mul]
lemma GGi (h : 0 < a+b) (P Q) : ∫ x, G a P x * G b Q x = kk a P b Q * vol (a+b) := by
  simp only [GG h,integral_const_mul,Gi h]
lemma nline (x P : Space) (k) : HasDerivAt (fun t : ℝ => ‖x+t•eb k-P‖^2) (2*(x k-P k)) 0 := by
  simpa [eb,EuclideanSpace.inner_single_right] using ((((hasDerivAt_id (0:ℝ)).smul_const (eb k)).const_add x).sub_const P).norm_sq
lemma cline (x : Space) (k) (c : ℝ) : HasDerivAt (fun t : ℝ => (x+t•eb k) k - c) 1 0 := by
  simpa [eb] using (hasDerivAt_id' (0:ℝ)).const_add (x k)
lemma Gv (a P k) : dv (eb k) (G a P) = fun x => G a P x * (-2*a*(x k-P k)) := by
  ext x; apply dv_eq (cid (Gc a P))
  --> x : Space  ⊢ HasDerivAt (fun t => G a P (x + t • eb k)) (G a P x * (-2 * a * (x.ofLp k - P ↑k))) 0
  exact ((nline x (pt P) k).const_mul (-a)).exp.congr_deriv (by simp [G,pt]; /-> ⊢ a * (2 * (x.ofLp k - P ↑k)) = 2 * a * (x.ofLp k - P ↑k) -/ ring)
lemma ibp {f g : Space → ℝ} (v) (a : Differentiable ℝ f) (b : Differentiable ℝ g) (d : Dec f) (e : Dec (dv v f)) (p : Pol g) (q : Pol (dv v g)) : ∫ x, f x * dv v g x = -∫ x, dv v f x * g x :=
  integral_mul_fderiv_eq_neg_fderiv_mul_of_integrable (e.mul p).i (d.mul q).i (d.mul p).i (fun x _ => a x) (fun x _ => b x)
lemma Gm (h : 0 < a) (P) (k : Fin 3) (A B : ℝ) : ∫ x, G a P x * ((x k-A)*(x k-B)) = vol a * (1/(2*a)+(P k-A)*(P k-B)) := by
  have d := Gd h P
  --> d : Dec (G a P)
  have e : dv (eb k) (fun x : Space => x k-(A+B-P k)) = fun _ => 1 := funext fun x => dv_eq (by fun_prop) (cline x k _)
  --> e : (dv (eb k) fun x => x.ofLp k - (A + B - P ↑k)) = fun x => 1
  have := ibp (g := fun x : Space => x k-(A+B-P k)) (eb k) (cid (Gc a P)) (by fun_prop) d (by rw [Gv]; dec) (by dec) (by rw [e]; /-> ⊢ Pol fun x => 1 -/ dec)
  --> this : ∫ (x : Space), G a P x * dv (eb k) (fun x => x.ofLp k - (A + B - P ↑k)) x = -∫ (x : Space), dv (eb k) (G a P) x * (x.ofLp k - (A + B - P ↑k))
  simp only [e,Gv,mul_one,Gi h] at this
  --> this : vol a = -∫ (x : Space), G a P x * (-2 * a * (x.ofLp k - P ↑k)) * (x.ofLp k - (A + B - P ↑k))
  trans ∫ x, (P k-A)*(P k-B)*G a P x - 1/(2*a)*(G a P x * (-2*a*(x k-P k))*(x k-(A+B-P k)))
  --> ⊢ … = ∫ (x : Space), (P ↑k - A) * (P ↑k - B) * G a P x - 1 / (2 * a) * (G a P x * (-2 * a * (x.ofLp k - P ↑k)) * (x.ofLp k - (A + B - P ↑k)))
  · icg x; field_simp; /-> x : Space  ⊢ G a P x * (x.ofLp k - A) * (x.ofLp k - B) = G a P x * ((P ↑k - A) * (P ↑k - B) - -((x.ofLp k - P ↑k) * (x.ofLp k - (A + B - P ↑k)))) -/ ring
  --> ⊢ ∫ (x : Space), (P ↑k - A) * (P ↑k - B) * G a P x - 1 / (2 * a) * (G a P x * (-2 * a * (x.ofLp k - P ↑k)) * (x.ofLp k - (A + B - P ↑k))) = …
  rw [integral_sub (by dec) (by dec),integral_const_mul,integral_const_mul,Gi h]; /-> ⊢ (P ↑k - A) * (P ↑k - B) * vol a - 1 / (2 * a) * ∫ (a_1 : Space), G a P a_1 * (-2 * a * (a_1.ofLp k - P ↑k)) * (a_1.ofLp k - (A + B - P ↑k)) = … -/ linear_combination (-1/(2*a))*this
lemma Gm3 (h : 0 < a) (P A B : Pt) : ∫ x, G a P x * ∑ k : Fin 3, (x k-A k)*(x k-B k) = vol a * (3/(2*a)+∑ k ∈ range 3, (P k-A k)*(P k-B k)) := by
  have d := Gd h P
  --> d : Dec (G a P)
  simp only [mul_sum]; rw [integral_finset_sum _ fun _ _ => by dec]; simp only [Gm h]; simp [Fin.sum_univ_three,s3]; /-> ⊢ vol a * (a⁻¹ * 2⁻¹ + (P 0 - A 0) * (P 0 - B 0)) + vol a * (a⁻¹ * 2⁻¹ + (P 1 - A 1) * (P 1 - B 1)) + vol a * (a⁻¹ * 2⁻¹ + (P 2 - A 2) * (P 2 - B 2)) = vol a * (3 / (2 * a) + ((P 0 - A 0) * (P 0 - B 0) + (P 1 - A 1) * (P 1 - B 1) + (P 2 - A 2) * (P 2 - B 2))) -/ ring
lemma lap1 {r : ℝ} (h : 0 ≤ r) : ∫ s in Set.Ioi (0:ℝ), ex (-s^2*r^2) = √π/2*r⁻¹ := by
  simp_rw [show ∀ s : ℝ, -s^2*r^2 = -r^2*s^2 from fun s => by ring]
  --> ⊢ ∫ (s : ℝ) in Set.Ioi 0, ex (-r ^ 2 * s ^ 2) = √π / 2 * r⁻¹
  rw [integral_gaussian_Ioi,Real.sqrt_div Real.pi_pos.le,Real.sqrt_sq h]; /-> ⊢ √π / r / 2 = √π / 2 * r⁻¹ -/ ring
lemma lap {X : Type} [MeasureSpace X] [SFinite (volume : Measure X)] {f r : X → ℝ} (m : Measurable f) (n : Measurable r) (p : ∀ᵐ x, 0 < r x) (i : Integrable fun x => f x * (r x)⁻¹) :
    IntegrableOn (fun s : ℝ => ∫ x, f x * ex (-s^2*r x^2)) (Set.Ioi 0) ∧ ∫ s in Set.Ioi (0:ℝ), ∫ x, f x * ex (-s^2*r x^2) = √π/2*∫ x, f x * (r x)⁻¹ := by
  have : Integrable (fun z : X × ℝ => f z.1 * ex (-z.2^2*r z.1^2)) (volume.prod (volume.restrict (Set.Ioi 0))) := by
    refine (integrable_prod_iff (Measurable.aestronglyMeasurable (by fun_prop))).2 ⟨p.mono fun x h => ?_,(i.abs.const_mul (√π/2)).congr (p.mono fun x h => ?_)⟩
    --> x : X;  h : 0 < r x
    --> ⊢ Integrable (fun y => f (x, y).1 * ex (-(x, y).2 ^ 2 * r (x, y).1 ^ 2)) (volume.restrict (Set.Ioi 0))
    · exact Integrable.const_mul (.of_integral_ne_zero (by dsimp only; rw [lap1 h.le]; positivity)) (f x)
    --> x : X;  h : 0 < r x
    --> ⊢ (fun x => √π / 2 * |f x * (r x)⁻¹|) x = (fun x => ∫ (y : ℝ) in Set.Ioi 0, ‖f (x, y).1 * ex (-(x, y).2 ^ 2 * r (x, y).1 ^ 2)‖) x
    · simp only [Real.norm_eq_abs,abs_mul,Real.abs_exp,integral_const_mul,lap1 h.le,abs_inv,abs_of_pos h]; /-> ⊢ √π / 2 * (|f x| * (r x)⁻¹) = |f x| * (√π / 2 * (r x)⁻¹) -/ ring
  refine ⟨this.integral_prod_right,?_⟩
  --> ⊢ ∫ (s : ℝ) in Set.Ioi 0, ∫ (x : X), f x * ex (-s ^ 2 * r x ^ 2) = √π / 2 * ∫ (x : X), f x * (r x)⁻¹
  rw [← integral_integral_swap (f := fun x (s : ℝ) => f x * ex (-s^2*r x^2)) this,← integral_const_mul]
  --> ⊢ ∫ (x : X), ∫ (y : ℝ) in Set.Ioi 0, f x * ex (-y ^ 2 * r x ^ 2) = ∫ (a : X), √π / 2 * (f a * (r a)⁻¹)
  exact integral_congr_ae (p.mono fun x h => by simp only [integral_const_mul,lap1 h.le]; /-> x : X;  h : 0 < r x  ⊢ f x * (√π / 2 * (r x)⁻¹) = √π / 2 * (f x * (r x)⁻¹) -/ ring)
lemma subs (p : 0 < a) (h : ℝ → ℝ) : ∫ s in Set.Ioi (0:ℝ), vol (a+s^2) * h (s^2/(a+s^2)) = π*√π/a*∫ t in (0:ℝ)..1, h (t^2) := …  -- left out, as it's proved elsewhere
def F0 (T : ℝ) : ℝ := ∫ t in (0:ℝ)..1, ex (-T*t^2)
/-- `J` gives the potential of a Gaussian for the radial kernel `k`. -/
structure Pot (k : ℝ → ℝ) (J : ℝ → ℝ → ℝ) : Prop where
  K : Ker fun x : Space => k ‖x‖
  e : ∀ {a}, 0 < a → ∀ P Q, ∫ x, G a P x * k ‖x-pt Q‖ = J a (dd P Q)
lemma pot0 : Pot (·⁻¹) fun a d => 2*π/a*F0 (a*d) := by
  refine ⟨Ker.inv,fun {a} h P Q => ?_⟩
  --> a : ℝ;  h : 0 < a;  P Q : Pt  ⊢ ∫ (x : Space), G a P x * ‖x - pt Q‖⁻¹ = 2 * π / a * F0 (a * dd P Q)
  apply mul_left_cancel₀ (show √π/2 ≠ 0 by positivity)
  --> ⊢ √π / 2 * ∫ (x : Space), G a P x * ‖x - pt Q‖⁻¹ = √π / 2 * (2 * π / a * F0 (a * dd P Q))
  rw [← (lap (Gd h P).c.measurable (by fun_prop) (ae1 (pt Q)) ((Gd h P).ik (Ker.inv.shift _))).2]
  --> ⊢ ∫ (s : ℝ) in Set.Ioi 0, ∫ (x : Space), G a P x * ex (-s ^ 2 * ‖x - pt Q‖ ^ 2) = …
  refine Eq.trans ?_ ((subs h fun u => ex (-(a*dd P Q)*u)).trans (by unfold F0; /-> ⊢ π * √π / a * ∫ (t : ℝ) in 0..1, ex (-(a * dd P Q) * t ^ 2) = √π / 2 * (2 * π / a * ∫ (t : ℝ) in 0..1, ex (-(a * dd P Q) * t ^ 2)) -/ ring))
  --> ⊢ … = ∫ (s : ℝ) in Set.Ioi 0, vol (a + s ^ 2) * ex (-(a * dd P Q) * (s ^ 2 / (a + s ^ 2)))
  icg s; refine (GGi (by positivity) P Q).trans ?_
  --> s : ℝ
  --> ⊢ kk a P (s ^ 2) Q * vol (a + s ^ 2) = vol (a + s ^ 2) * ex (-(a * dd P Q) * (s ^ 2 / (a + s ^ 2)))
  rw [mul_comm,kk]; congr 2; /-> ⊢ -(a * s ^ 2 / (a + s ^ 2)) * dd P Q = -(a * dd P Q) * (s ^ 2 / (a + s ^ 2)) -/ ring
lemma pot1 : Pot (fun r => r) fun a d => 2*π/a/a*((a*d+0.5)*F0 (a*d)+ex (-(a*d))/2) := by
  refine ⟨Ker.nrm,fun {a} h P Q => ?_⟩
  --> a : ℝ;  h : 0 < a;  P Q : Pt
  --> ⊢ ∫ (x : Space), G a P x * ‖x - pt Q‖ = 2 * π / a / a * ((a * dd P Q + 0.5) * F0 (a * dd P Q) + ex (-(a * dd P Q)) / 2)
  apply mul_left_cancel₀ (show √π/2 ≠ 0 by positivity)
  --> ⊢ √π / 2 * ∫ (x : Space), G a P x * ‖x - pt Q‖ = √π / 2 * (2 * π / a / a * …)
  have d := (Gd h P).mul (Pol.norm (pt Q)).sq
  --> d : Dec fun x => G a P x * ‖x - pt Q‖ ^ 2
  have := (lap d.c.measurable (by fun_prop) (ae1 (pt Q)) (d.ik (Ker.inv.shift _))).2
  --> this : ∫ (s : ℝ) in Set.Ioi 0, ∫ (x : Space), G a P x * ‖x - pt Q‖ ^ 2 * ex (-s ^ 2 * ‖x - pt Q‖ ^ 2) = √π / 2 * ∫ (x : Space), G a P x * ‖x - pt Q‖ ^ 2 * ‖x - pt Q‖⁻¹
  simp_rw [show ∀ g r : ℝ, g*r^2*r⁻¹ = g*r from fun g r => by rw [mul_assoc,sq,mul_self_mul_inv]] at this
  --> this : … = √π / 2 * ∫ (x : Space), G a P x * ‖x - pt Q‖
  rw [← this]
  --> ⊢ ∫ (s : ℝ) in Set.Ioi 0, ∫ (x : Space), G a P x * ‖x - pt Q‖ ^ 2 * ex (-s ^ 2 * ‖x - pt Q‖ ^ 2) = …
  refine Eq.trans ?_ ((subs h fun u => ((a*dd P Q+0.5)*ex (-(a*dd P Q)*u)+(1-1.5*u-2*(a*dd P Q)*u+a*dd P Q*u^2)*ex (-(a*dd P Q)*u))/a).trans ?_)
  --> ⊢ … = ∫ (s : ℝ) in Set.Ioi 0, vol (a + s ^ 2) * (((a * dd P Q + 0.5) * ex (-(a * dd P Q) * (s ^ 2 / (a + s ^ 2))) + (1 - 1.5 * (s ^ 2 / (a + s ^ 2)) - 2 * (a * dd P Q) * (s ^ 2 / (a + s ^ 2)) + a * dd P Q * (s ^ 2 / (a + s ^ 2)) ^ 2) * ex (-(a * dd P Q) * (s ^ 2 / (a + s ^ 2)))) / a)
  · icg s
    --> s : ℝ
    --> ⊢ ∫ (x : Space), G a P x * ‖x - pt Q‖ ^ 2 * ex (-s ^ 2 * ‖x - pt Q‖ ^ 2) = vol (a + s ^ 2) * (((a * dd P Q + 0.5) * ex (-(a * dd P Q) * (s ^ 2 / (a + s ^ 2))) + (1 - 1.5 * (s ^ 2 / (a + s ^ 2)) - 2 * (a * dd P Q) * (s ^ 2 / (a + s ^ 2)) + a * dd P Q * (s ^ 2 / (a + s ^ 2)) ^ 2) * ex (-(a * dd P Q) * (s ^ 2 / (a + s ^ 2)))) / a)
    trans ∫ x, G a P x * G (s^2) Q x * ∑ k : Fin 3, (x k-Q k)*(x k-Q k)
    --> ⊢ … = ∫ (x : Space), G a P x * G (s ^ 2) Q x * ∑ k, (x.ofLp k - Q ↑k) * (x.ofLp k - Q ↑k)
    · icg x; rw [mul_right_comm]; congr 1; simp [ns,Fin.sum_univ_three,pt]; /-> x : Space  ⊢ (x.ofLp 0 - Q 0) ^ 2 + (x.ofLp 1 - Q 1) ^ 2 + (x.ofLp 2 - Q 2) ^ 2 = (x.ofLp 0 - Q 0) * (x.ofLp 0 - Q 0) + (x.ofLp 1 - Q 1) * (x.ofLp 1 - Q 1) + (x.ofLp 2 - Q 2) * (x.ofLp 2 - Q 2) -/ ring
    --> ⊢ ∫ (x : Space), G a P x * G (s ^ 2) Q x * ∑ k, (x.ofLp k - Q ↑k) * (x.ofLp k - Q ↑k) = …
    rw [GGk (by positivity),Gm3 (by positivity),show ex (-(a*dd P Q)*(s^2/(a+s^2))) = kk a P (s^2) Q by rw [kk]; congr 1; /-> ⊢ -(a * dd P Q) * (s ^ 2 / (a + s ^ 2)) = -(a * s ^ 2 / (a + s ^ 2)) * dd P Q -/ ring]
    --> ⊢ kk a P (s ^ 2) Q * (vol (a + s ^ 2) * (3 / (2 * (a + s ^ 2)) + ∑ k ∈ range 3, (md a P (s ^ 2) Q k - Q k) * (md a P (s ^ 2) Q k - Q k))) = vol (a + s ^ 2) * (((a * dd P Q + 0.5) * kk a P (s ^ 2) Q + … * kk a P (s ^ 2) Q) / a)
    generalize vol _ = V
    --> V : ℝ  ⊢ kk a P (s ^ 2) Q * (V * …) = V * …
    simp only [s3,dd,md]; field_simp; ring
  --> ⊢ π * √π / a * ∫ (t : ℝ) in 0..1, ((a * dd P Q + 0.5) * ex (-(a * dd P Q) * t ^ 2) + (1 - 1.5 * t ^ 2 - 2 * (a * dd P Q) * t ^ 2 + a * dd P Q * (t ^ 2) ^ 2) * ex (-(a * dd P Q) * t ^ 2)) / a = …
  generalize a*dd P Q = T
  --> T : ℝ
  --> ⊢ π * √π / a * ∫ (t : ℝ) in 0..1, ((T + 0.5) * ex (-T * t ^ 2) + (1 - 1.5 * t ^ 2 - 2 * T * t ^ 2 + T * (t ^ 2) ^ 2) * ex (-T * t ^ 2)) / a = √π / 2 * (2 * π / a / a * ((T + 0.5) * F0 T + ex (-T) / 2))
  have D (t : ℝ) : HasDerivAt (fun t => (t-t^3/2)*ex (-T*t^2)) ((1-1.5*t^2-2*T*t^2+T*(t^2)^2)*ex (-T*t^2)) t :=
    (((hasDerivAt_id' t).fun_sub ((hasDerivAt_pow 3 t).div_const 2)).mul ((hasDerivAt_pow 2 t).const_mul (-T)).exp).congr_deriv (by norm_num; /-> t : ℝ  ⊢ (1 - 3 * t ^ 2 / 2) * ex (-(T * t ^ 2)) + -((t - t ^ 3 / 2) * (ex (-(T * t ^ 2)) * (T * (2 * t)))) = (1 - 3 / 2 * t ^ 2 - 2 * T * t ^ 2 + T * (t ^ 2) ^ 2) * ex (-(T * t ^ 2)) -/ ring)
  rw [intervalIntegral.integral_div,intervalIntegral.integral_add,intervalIntegral.integral_const_mul,intervalIntegral.integral_eq_sub_of_hasDerivAt fun t _ => D t,← F0]
  --> ⊢ π * √π / a * (((T + 0.5) * F0 T + ((1 - 1 ^ 3 / 2) * ex (-T * 1 ^ 2) - (0 - 0 ^ 3 / 2) * ex (-T * 0 ^ 2))) / a) = …
  · norm_num; /-> ⊢ π * √π / a * (((T + 1 / 2) * F0 T + 1 / 2 * ex (-T)) / a) = √π / 2 * (2 * π / a / a * ((T + 1 / 2) * F0 T + ex (-T) / 2)) -/ ring
  --> ⊢ IntervalIntegrable (fun t => (1 - 1.5 * t ^ 2 - 2 * T * t ^ 2 + T * (t ^ 2) ^ 2) * ex (-T * t ^ 2)) volume 0 1
  all_goals exact Continuous.intervalIntegrable (by fun_prop) _ _
abbrev S2 := Space × Space
def gm (c : ℝ) (x y : Space) : ℝ := ex (-c*‖x-y‖^2)
lemma gmc (c x y) : gm c x y = gm c y x := by rw [gm,gm,norm_sub_rev]
lemma gmP (h : 0 ≤ c) : Pol fun z : S2 => gm c z.1 z.2 := .of (by unfold gm; fun_prop) 1 fun z => by simp [gm]; /-> ⊢ 0 ≤ c * ‖z.1 - z.2‖ ^ 2 -/ positivity
def I2 (J : ℝ → ℝ → ℝ) (a : ℝ) (b : ℝ) (c d : ℝ) : ℝ :=
  let m := a*b/(a+b); vol (a+b) * ex (-(m*c/(m+c))*d) * J (m+c) ((m/(m+c))^2*d)
lemma Pot.two (p : Pot k J) (ha : 0 < a) (hb : 0 < b) (hc : 0 ≤ c) (P Q) : ∫ z : S2, G a P z.1 * G b Q z.2 * gm c z.1 z.2 * k ‖z.1-z.2‖ = I2 J a b c (dd P Q) := by
  have d := ((Gd ha P).ten (Gd hb Q)).mul (gmP hc)
  --> d : Dec fun x => G a P x.1 * G b Q x.2 * gm c x.1 x.2
  have d' := d.comp (fun z : S2 => (z.2+z.1,z.1)) (by fun_prop) 2 0 (by simp) fun z => by
    --> z : S2  ⊢ ‖z‖ ≤ 2 * ‖(z.2 + z.1, z.1)‖ + 0
    have := norm_fst_le (z.2+z.1,z.1); have := norm_snd_le (z.2+z.1,z.1)
    --> this✝ : ‖(z.2 + z.1, z.1).1‖ ≤ ‖(z.2 + z.1, z.1)‖;  this : ‖(z.2 + z.1, z.1).2‖ ≤ ‖(z.2 + z.1, z.1)‖
    apply max_le <;> dsimp only at * <;> linarith [norm_nonneg z.1,norm_le_add_norm_add z.2 z.1]
  --> d' : Dec fun x => G a P (x.2 + x.1, x.1).1 * G b Q (x.2 + x.1, x.1).2 * gm c (x.2 + x.1, x.1).1 (x.2 + x.1, x.1).2
  rw [ip' (d.ik p.K.two)]
  --> ⊢ ∫ (y : Space) (x : Space), G a P (x, y).1 * G b Q (x, y).2 * gm c (x, y).1 (x, y).2 * k ‖(x, y).1 - (x, y).2‖ = I2 J a b c (dd P Q)
  refine Eq.trans (by icg y; rw [← integral_add_right_eq_self _ y]; simp only [add_sub_cancel_right]) ((d'.fub p.K).trans ?_)
  --> ⊢ ∫ (y : Space), (∫ (x : Space), G a P ((x, y).2 + (x, y).1, (x, y).1).1 * G b Q ((x, y).2 + (x, y).1, (x, y).1).2 * gm c ((x, y).2 + (x, y).1, (x, y).1).1 ((x, y).2 + (x, y).1, (x, y).1).2) * k ‖y‖ = I2 J a b c (dd P Q)
  have z : pt 0 = 0 := rfl
  trans ∫ u, vol (a+b) * (G (a*b/(a+b)) (P-Q) u * G c 0 u * k ‖u-pt 0‖)
  --> ⊢ … = ∫ (u : Space), vol (a + b) * (G (a * b / (a + b)) (P - Q) u * G c 0 u * k ‖u - pt 0‖)
  · icg u; obtain ⟨U,rfl⟩ := pt_s u
    --> U : Pt
    --> ⊢ (∫ (x : Space), G a P (pt U + x) * G b Q x * gm c (pt U + x) x) * k ‖pt U‖ = vol (a + b) * (G (a * b / (a + b)) (P - Q) (pt U) * G c 0 (pt U) * k ‖pt U - pt 0‖)
    have yy (y : Space) : G a P (pt U+y) = G a (P-U) y := by unfold G; congr 4; ext; simp [pt]; /-> i✝ : Fin 3  ⊢ U ↑i✝ + y.ofLp i✝ - P ↑i✝ = y.ofLp i✝ - (P ↑i✝ - U ↑i✝) -/ ring
    simp only [yy,gm,add_sub_cancel_right,integral_mul_const,GGi (add_pos ha hb)]
    --> ⊢ kk a (P - U) b Q * vol (a + b) * ex (-c * ‖pt U‖ ^ 2) * k ‖pt U‖ = …
    simp only [G,z,sub_zero,nd,kk,show dd (P-U) Q = dd U (P-Q) by simp [dd,s3]; ring]; /-> ⊢ ex (-(a * b / (a + b)) * dd U (P - Q)) * vol (a + b) * ex (-c * ‖pt U‖ ^ 2) * k ‖pt U‖ = vol (a + b) * (ex (-(a * b / (a + b)) * dd U (P - Q)) * ex (-c * ‖pt U‖ ^ 2) * k ‖pt U‖) -/ ring
  --> ⊢ ∫ (u : Space), vol (a + b) * (G (a * b / (a + b)) (P - Q) u * G c 0 u * k ‖u - pt 0‖) = I2 J a b c (dd P Q)
  rw [integral_const_mul,GGk (by positivity),p.e (by positivity),I2,← mul_assoc,kk]
  --> ⊢ vol (a + b) * ex (-(a * b / (a + b) * c / (a * b / (a + b) + c)) * dd (P - Q) 0) * J (a * b / (a + b) + c) (dd (md (a * b / (a + b)) (P - Q) c 0) 0) = vol (a + b) * ex (-(a * b / (a + b) * c / (a * b / (a + b) + c)) * dd P Q) * J (a * b / (a + b) + c) ((a * b / (a + b) / (a * b / (a + b) + c)) ^ 2 * dd P Q)
  congr 2
  --> ⊢ ex (-(a * b / (a + b) * c / (a * b / (a + b) + c)) * dd (P - Q) 0) = ex (-(a * b / (a + b) * c / (a * b / (a + b) + c)) * dd P Q)
  · simp [dd]
  --> ⊢ dd (md (a * b / (a + b)) (P - Q) c 0) 0 = (a * b / (a + b) / (a * b / (a + b) + c)) ^ 2 * dd P Q
  · simp [dd,s3,md]; /-> ⊢ (a * b / (a + b) * (P 0 - Q 0) / (a * b / (a + b) + c)) ^ 2 + (a * b / (a + b) * (P 1 - Q 1) / (a * b / (a + b) + c)) ^ 2 + (a * b / (a + b) * (P 2 - Q 2) / (a * b / (a + b) + c)) ^ 2 = … * ((P 0 - Q 0) ^ 2 + (P 1 - Q 1) ^ 2 + (P 2 - Q 2) ^ 2) -/ ring
lemma Pot.two0 (p : Pot k J) (ha : 0 < a) (hb : 0 < b) (P Q) : ∫ z : S2, G a P z.1 * G b Q z.2 * k ‖z.1-z.2‖ = vol (a+b) * J (a*b/(a+b)) (dd P Q) := by
  have : a*b/(a+b) ≠ 0 := by positivity
  simpa [gm,I2,div_self this] using p.two ha hb le_rfl P Q
lemma Pot.four (p : Pot k J) {a' b'} (ha : 0 < a+a') (hb : 0 < b+b') (hc : 0 ≤ c) (P P' Q Q') : ∫ z : S2, (G a P z.1*G a' P' z.1) * (G b Q z.2*G b' Q' z.2) * gm c z.1 z.2 * k ‖z.1-z.2‖ = kk a P a' P' * kk b Q b' Q' * I2 J (a+a') (b+b') c (dd (md a P a' P') (md b Q b' Q')) := by
  rw [← p.two ha hb hc,← integral_const_mul]; icg z; rw [GG ha,GG hb]; /-> z : S2  ⊢ kk a P a' P' * G (a + a') (md a P a' P') z.1 * (kk b Q b' Q' * G (b + b') (md b Q b' Q') z.2) * gm c z.1 z.2 * k ‖z.1 - z.2‖ = kk a P a' P' * kk b Q b' Q' * (G (a + a') (md a P a' P') z.1 * G (b + b') (md b Q b' Q') z.2 * gm c z.1 z.2 * k ‖z.1 - z.2‖) -/ ring
end
section
class Wt (Y : Type) [MeasureSpace Y] where
  w : Y → ℝ
  p : ∀ y, 0 < w y
  one : ∫ y, w y = 1
abbrev Rg (ι Y : Type) [TopologicalSpace Y] := (ι → Y) →ᵇ ℝ
section
variable {ι Y : Type} [Fintype ι] [DecidableEq ι] [NormedAddCommGroup Y] [MeasureSpace Y] [BorelSpace Y] [SecondCountableTopology Y] [SigmaFinite (volume : Measure Y)]
lemma mperm (σ : Equiv.Perm ι) : MeasurePreserving (fun x : ι → Y => x ∘ σ) :=
  volume_preserving_arrowCongr' σ.symm (.refl Y) (.id _)
lemma mpi {X X' : Type} [MeasureSpace X] [MeasureSpace X'] {p : X → X'} (m : MeasurePreserving p) {f : X' → ℝ} (h : Integrable f) : ∫ x, f (p x) = ∫ x, f x := by
  rw [← integral_map m.aemeasurable (by rw [m.map_eq]; exact h.1),m.map_eq]
lemma mupd (i : ι) : MeasurePreserving fun z : (ι → Y) × Y => (update z.1 i z.2,z.1 i) := by
  let e := MeasurableEquiv.piOptionEquivProd fun _ : Option ι => Y
  have m : MeasurePreserving e.symm := ⟨e.symm.measurable,Measure.pi_map_piOptionEquivProd fun _ => volume⟩
  have a (x) : e x = (fun j => x (some j),x none) := rfl
  convert (m.symm.comp (mperm (Equiv.swap none (some i)))).comp m using 1
  --> ⊢ (fun z => (update z.1 i z.2, z.1 i)) = (⇑e.symm.symm ∘ fun x => x ∘ ⇑(Equiv.swap none (some i))) ∘ ⇑e.symm
  ext1 z; obtain ⟨x,rfl⟩ := e.surjective z
  --> x : Option ι → Y  ⊢ (update (e x).1 i (e x).2, (e x).1 i) = (… ∘ ⇑e.symm) (e x)
  simp only [comp_apply,e.symm_apply_apply,MeasurableEquiv.symm_symm]; simp only [a]
  --> ⊢ (update (fun j => x (some j)) i (x none), x (some i)) = (fun j => (x ∘ ⇑(Equiv.swap none (some i))) (some j), (x ∘ ⇑(Equiv.swap none (some i))) none)
  ext j
  --> j : ι  ⊢ ….1 j = ….1 j
  · by_cases h : j = i <;> simp [h,Equiv.swap_apply_def]
  --> ⊢ (update (fun j => x (some j)) i (x none), x (some i)).2 = (fun j => (x ∘ ⇑(Equiv.swap none (some i))) (some j), (x ∘ ⇑(Equiv.swap none (some i))) none).2
  · simp
lemma rmul_neg (F G : Rg ι Y) : F * -G = -(F*G) := by ring
lemma rmul_smul (F G : Rg ι Y) (c : ℝ) : F * c•G = c•(F*G) := by ext; simp; /-> x✝ : ι → Y  ⊢ F x✝ * (c * G x✝) = c * (F x✝ * G x✝) -/ ring
variable [Wt Y]
lemma wi : Integrable (Wt.w (Y := Y)) := .of_integral_ne_zero (by simp [Wt.one])
lemma av (i : ι) {F : (ι → Y) → ℝ} (h : Integrable F) : Integrable (fun x : ι → Y => (∫ y, F (update x i y))*Wt.w (x i)) ∧ ∫ x : ι → Y, (∫ y, F (update x i y))*Wt.w (x i) = ∫ x, F x := by
  have a := h.mul_prod (wi (Y := Y))
  --> a : Integrable (fun z => F z.1 * Wt.w z.2) (volume.prod volume)
  have b := (mupd i).integrable_comp_of_integrable a
  --> b : Integrable ((fun z => F z.1 * Wt.w z.2) ∘ fun z => (update z.1 i z.2, z.1 i)) volume
  simp_rw [← integral_mul_const]
  --> ⊢ Integrable (fun x => ∫ (a : Y), F (update x i a) * Wt.w (x i)) volume ∧ ∫ (x : ι → Y) (a : Y), F (update x i a) * Wt.w (x i) = ∫ (x : ι → Y), F x
  exact ⟨b.integral_prod_left,(integral_prod _ b).symm.trans ((mpi (mupd i) a).trans ((integral_prod_mul F Wt.w).trans (by simp [Wt.one])))⟩
lemma av2 {i j : ι} (n : i ≠ j) {F : (ι → Y) → ℝ} (h : Integrable F) : Integrable (fun x : ι → Y => (∫ y, ∫ z, F (update (update x i y) j z))*Wt.w (x j)*Wt.w (x i)) ∧ ∫ x : ι → Y, (∫ y, ∫ z, F (update (update x i y) j z))*Wt.w (x j)*Wt.w (x i) = ∫ x, F x := by
  simpa only [(av j h).2,update_of_ne n.symm,integral_mul_const] using av i (av j h).1
lemma wb (f : Y →ᵇ ℝ) : Integrable fun y => Wt.w y*f y := wi.mul_bdd f.continuous.aestronglyMeasurable (.of_forall f.norm_coe_le_norm)
lemma wu (F : Rg ι Y) (x i) : Integrable fun y => Wt.w y*F (update x i y) := wb (F.compContinuous ⟨fun y => update x i y,by fun_prop⟩)
lemma oi (F : Rg ι Y) : Integrable fun x : ι → Y => (∏ i, Wt.w (x i))*F x :=
  (Integrable.fintype_prod fun _ => wi).mul_bdd F.continuous.aestronglyMeasurable (.of_forall F.norm_coe_le_norm)
def I : Rg ι Y →ₗ[ℝ] ℝ where
  toFun F := ∫ x : ι → Y, (∏ i, Wt.w (x i))*F x
  map_add' F G := by simpa [mul_add] using integral_add (oi F) (oi G)
  map_smul' c F := by simp [mul_left_comm _ c,integral_const_mul]
lemma I_def (F : Rg ι Y) : I F = ∫ x : ι → Y, (∏ i, Wt.w (x i))*F x := rfl
lemma wbd (F : Rg ι Y) (x) (y : Y) : ‖Wt.w y*F x‖ ≤ Wt.w y*‖F‖ := by
  rw [norm_mul,Real.norm_of_nonneg (Wt.p y).le]; /-> ⊢ Wt.w y * ‖F x‖ ≤ Wt.w y * ‖F‖ -/ exact mul_le_mul_of_nonneg_left (F.norm_coe_le_norm _) (Wt.p y).le
def Av (i : ι) : Rg ι Y →ₗ[ℝ] Rg ι Y where
  toFun F := .ofNormedAddCommGroup (fun x => ∫ y, Wt.w y*F (update x i y))
    (continuous_of_dominated (fun x => (wu F x i).1) (fun x => .of_forall fun y => wbd F _ y) (wi.mul_const _) (.of_forall fun y => by fun_prop)) _
    fun x => norm_integral_le_of_norm_le (wi.mul_const _) (.of_forall fun y => wbd F _ y)
  map_add' F G := by ext x; /-> x : ι → Y  ⊢ (BoundedContinuousFunction.ofNormedAddCommGroup (fun x => ∫ (y : Y), Wt.w y * (F + G) (update x i y)) ⋯ (∫ (x : Y), Wt.w x * ‖F + G‖) ⋯) x = (BoundedContinuousFunction.ofNormedAddCommGroup (fun x => ∫ (y : Y), Wt.w y * F (update x i y)) ⋯ (∫ (x : Y), Wt.w x * ‖F‖) ⋯ + BoundedContinuousFunction.ofNormedAddCommGroup (fun x => ∫ (y : Y), Wt.w y * G (update x i y)) ⋯ (∫ (x : Y), Wt.w x * ‖G‖) ⋯) x -/ simpa [mul_add] using integral_add (wu F x i) (wu G x i)
  map_smul' c F := by ext x; /-> x : ι → Y  ⊢ (BoundedContinuousFunction.ofNormedAddCommGroup (fun x => ∫ (y : Y), Wt.w y * (c • F) (update x i y)) ⋯ (∫ (x : Y), Wt.w x * ‖c • F‖) ⋯) x = ((RingHom.id ℝ) c • BoundedContinuousFunction.ofNormedAddCommGroup (fun x => ∫ (y : Y), Wt.w y * F (update x i y)) ⋯ (∫ (x : Y), Wt.w x * ‖F‖) ⋯) x -/ simp [mul_left_comm _ c,integral_const_mul]
variable {F G H : Rg ι Y} {i j k : ι}
lemma Av_ap (x) : Av i F x = ∫ y, Wt.w y*F (update x i y) := rfl
lemma pupd (f : ι → Y → ℝ) (x : ι → Y) (i y) : ∏ k, f k (update x i y k) = f i y*∏ k ∈ univ.erase i, f k (x k) := by
  rw [← mul_prod_erase _ _ (mem_univ i),update_self]; congr 1
  --> ⊢ ∏ x_1 ∈ univ.erase i, f x_1 (update x i y x_1) = ∏ k ∈ univ.erase i, f k (x k)
  exact prod_congr rfl fun k h => by rw [update_of_ne (ne_of_mem_erase h)]
lemma I_Av (i) (F : Rg ι Y) : I (Av i F) = I F := by
  rw [I_def,I_def,← (av i (oi F)).2]; icg x
  --> x : ι → Y
  --> ⊢ (∏ i, Wt.w (x i)) * ((Av i) F) x = (∫ (y : Y), (∏ i_1, Wt.w (update x i y i_1)) * F (update x i y)) * Wt.w (x i)
  rw [Av_ap,← integral_const_mul,← integral_mul_const]; icg y
  --> y : Y  ⊢ (∏ i, Wt.w (x i)) * (Wt.w y * F (update x i y)) = … * Wt.w (x i)
  rw [pupd fun _ => Wt.w,← mul_prod_erase _ _ (mem_univ i)]; /-> ⊢ (Wt.w (x i) * ∏ x_1 ∈ univ.erase i, Wt.w (x x_1)) * (Wt.w y * F (update x i y)) = (Wt.w y * ∏ k ∈ univ.erase i, Wt.w (x k)) * F (update x i y) * Wt.w (x i) -/ ring
lemma I_mono (h : ∀ x, F x ≤ G x) : I F ≤ I G := integral_mono (oi F) (oi G) fun x => mul_le_mul_of_nonneg_left (h x) (prod_nonneg fun _ _ => (Wt.p _).le)
lemma I_sq (F : Rg ι Y) : 0 ≤ I (F*F) := by simpa using I_mono (F := 0) (G := F*F) fun x => mul_self_nonneg _
lemma I_c (h : ∀ x, F x = c) : I F = c := by
  simp [I_def,h,integral_mul_const,integral_fintype_prod_volume_eq_prod fun (_ : ι) (y : Y) => Wt.w y,Wt.one]
lemma Av_comm (i j) (F : Rg ι Y) : Av i (Av j F) = Av j (Av i F) := by
  by_cases h : i = j; /-> h : i = j -/ rw [h]
  --> h : ¬i = j
  ext x; simp only [Av_ap,← integral_const_mul,← mul_assoc]; rw [integral_integral_swap]
  --> x : ι → Y
  --> ⊢ ∫ (y : Y) (x_1 : Y), Wt.w x_1 * Wt.w y * F (update (update x i x_1) j y) = ∫ (y : Y) (a : Y), Wt.w y * Wt.w a * F (update (update x j y) i a)
  · icg y; icg z; rw [update_comm h]; /-> y z : Y  ⊢ Wt.w z * Wt.w y * F (update (update x j y) i z) = Wt.w y * Wt.w z * F (update (update x j y) i z) -/ ring
  --> x : ι → Y
  --> ⊢ Integrable (uncurry fun y a => Wt.w y * Wt.w a * F (update (update x i y) j a)) (volume.prod volume)
  exact (wi.mul_prod wi).mul_bdd (g := fun z : Y × Y => F (update (update x i z.1) j z.2)) (Continuous.aestronglyMeasurable (by fun_prop)) (.of_forall fun _ => F.norm_coe_le_norm _)
structure Ind (i : ι) (F : Rg ι Y) : Prop where e : ∀ x y, F (update x i y) = F x
lemma Ind.self : Ind i (Av i F) := ⟨by simp [Av_ap]⟩
lemma Ind.pull (h : Ind i F) : Av i (F*G) = F*Av i G := by ext x; /-> x : ι → Y  ⊢ ((Av i) (F * G)) x = (F * (Av i) G) x -/ simp [Av_ap,h.e,mul_left_comm _ (F x),integral_const_mul]
lemma Ind.eq (h : Ind i F) : Av i F = F := by ext x; /-> x : ι → Y  ⊢ ((Av i) F) x = F x -/ simp [Av_ap,h.e,integral_mul_const,Wt.one]
lemma Ind.av (h : Ind i F) : Ind i (Av j F) := by rw [← h.eq,Av_comm]; /-> ⊢ Ind i ((Av i) ((Av j) F)) -/ exact .self
lemma Ind.mul (h : Ind i F) (k : Ind i G) : Ind i (F*G) := ⟨by simp [h.e,k.e]⟩
lemma Ind.I (h : Ind i F) (G) : I (F*G) = I (F*Av i G) := by rw [← h.pull,I_Av]
lemma pyth (i) (F : Rg ι Y) : I ((F-Av i F)*(F-Av i F)) = I (F*F)-I (Av i F*Av i F) := by
  simp only [mul_sub,sub_mul,map_sub,mul_comm F (Av i F),Ind.self.I F]; /-> ⊢ I (F * F) - I ((Av i) F * (Av i) F) - (I ((Av i) F * (Av i) F) - I ((Av i) F * (Av i) F)) = I (F * F) - I ((Av i) F * (Av i) F) -/ ring
lemma efron (i j) (F : Rg ι Y) : I (Av j F*Av j F)-I (Av i (Av j F)*Av i (Av j F)) ≤ I (F*F)-I (Av i F*Av i F) := by
  rw [← pyth,← pyth,Av_comm,← map_sub (Av j),← sub_nonneg,← pyth]; /-> ⊢ 0 ≤ I ((F - (Av i) F - (Av j) (F - (Av i) F)) * (F - (Av i) F - (Av j) (F - (Av i) F))) -/ apply I_sq
def ev (i : ι) : (Y →ᵇ ℝ) →ₗ[ℝ] Rg ι Y where
  toFun f := f.compContinuous ⟨fun x => x i,by fun_prop⟩
  map_add' _ _ := rfl
  map_smul' _ _ := rfl
@[simp] lemma ev_ap (f : Y →ᵇ ℝ) (x) : ev i f x = f (x i) := rfl
def sw (i j : ι) : Rg ι Y →ₗ[ℝ] Rg ι Y where
  toFun f := f.compContinuous ⟨fun x => x ∘ Equiv.swap i j,by fun_prop⟩
  map_add' _ _ := rfl
  map_smul' _ _ := rfl
lemma sw_ap (x) : sw i j F x = F (x ∘ Equiv.swap i j) := rfl
lemma sw_mul : sw i j (F*G) = sw i j F*sw i j G := rfl
lemma sw_ev (f : Y →ᵇ ℝ) : sw i j (ev k f) = ev (Equiv.swap i j k) f := rfl
lemma sw_sw : sw i j (sw i j F) = F := by ext; /-> x✝ : ι → Y  ⊢ ((sw i j) ((sw i j) F)) x✝ = F x✝ -/ simp [sw_ap,comp_def]
lemma sw_c (i j) (F : Rg ι Y) : sw i j F = sw j i F := by ext; /-> x✝ : ι → Y  ⊢ ((sw i j) F) x✝ = ((sw j i) F) x✝ -/ simp [sw_ap,Equiv.swap_comm]
lemma sw_cj (i j k l) (F : Rg ι Y) : sw i j (sw k l F) = sw (Equiv.swap i j k) (Equiv.swap i j l) (sw i j F) := by
  ext; /-> x✝ : ι → Y  ⊢ ((sw i j) ((sw k l) F)) x✝ = ((sw ((Equiv.swap i j) k) ((Equiv.swap i j) l)) ((sw i j) F)) x✝ -/ simp [sw_ap,comp_def,(Equiv.swap i j).injective.swap_apply]
lemma I_sw (i j) (F : Rg ι Y) : I (sw i j F) = I F := by
  rw [I_def,I_def,← mpi (mperm (Equiv.swap i j)) (oi F)]; icg x; congr 1; /-> x : ι → Y  ⊢ ∏ i, Wt.w (x i) = ∏ i_1, Wt.w ((x ∘ ⇑(Equiv.swap i j)) i_1) -/ exact (Equiv.prod_comp _ fun k => Wt.w (x k)).symm
lemma I_adj (i j) (F G : Rg ι Y) : I (sw i j F*G) = I (F*sw i j G) := by rw [← I_sw i j,sw_mul,sw_sw]
lemma sw_Av : sw i j (Av k F) = Av (Equiv.swap i j k) (sw i j F) := by ext; /-> x✝ : ι → Y  ⊢ ((sw i j) ((Av k) F)) x✝ = ((Av ((Equiv.swap i j) k)) ((sw i j) F)) x✝ -/ simp [sw_ap,Av_ap,update_comp_equiv]
lemma Ind.swe (h : Ind i F) (k : Ind j F) : sw i j F = F := by ext; /-> x✝ : ι → Y  ⊢ ((sw i j) F) x✝ = F x✝ -/ simp [sw_ap,Equiv.comp_swap_eq_update,h.e,k.e]
lemma Ind.swr (h : Ind i F) : Ind j (sw i j F) := by rw [← h.eq,sw_Av,Equiv.swap_apply_left]; /-> ⊢ Ind j ((Av j) ((sw i j) F)) -/ exact .self
lemma Ind.swn (h : Ind k F) (a : k ≠ i) (b : k ≠ j) : Ind k (sw i j F) := by rw [← h.eq,sw_Av,Equiv.swap_apply_of_ne_of_ne a b]; /-> ⊢ Ind k ((Av k) ((sw i j) F)) -/ exact .self
variable {f g : Y →ᵇ ℝ}
lemma Ind.evv (h : i ≠ j) : Ind i (ev j f) := ⟨by simp [h.symm]⟩
/-- Contraction of particle `i` with the orbital `f`. -/
def an (i : ι) : (Y →ᵇ ℝ) →ₗ[ℝ] Rg ι Y →ₗ[ℝ] Rg ι Y := ((LinearMap.mul ℝ _).compr₂ (Av i)).comp (ev i)
lemma an_def : an i f F = Av i (ev i f*F) := rfl
lemma Ind.ans : Ind i (an i f F) := .self
lemma Ind.ann (h : Ind i F) : Ind i (an j f F) := by
  by_cases e : i = j; subst e; /-> ⊢ Ind i (((an i) f) F) -/ exact .self
  --> e : ¬i = j
  exact ((Ind.evv e).mul h).av
lemma Ind.anp (h : Ind i F) : an i f (F*G) = F*an i f G := by rw [an_def,mul_left_comm,h.pull]; /-> ⊢ F * (Av i) ((ev i) f * G) = F * ((an i) f) G -/ rfl
lemma an_comm (h : i ≠ j) : an i f (an j g F) = an j g (an i f F) := by
  rw [an_def,an_def,← (Ind.evv h.symm).pull,Av_comm,mul_left_comm,(Ind.evv h).pull]; /-> ⊢ (Av j) ((ev j) g * (Av i) ((ev i) f * F)) = ((an j) g) (((an i) f) F) -/ rfl
lemma sw_an : sw i j (an k f F) = an (Equiv.swap i j k) f (sw i j F) := sw_Av
lemma Ind.answ (h : Ind i F) : an i f (sw i j F) = an j f F := by
  rw [← (h.ann (j := j) (f := f)).swe .ans (j := j),sw_an,Equiv.swap_apply_right]
def iw (f g : Y →ᵇ ℝ) : ℝ := ∫ y, Wt.w y*(f y*g y)
lemma Ind.anev (h : Ind i F) : an i f (ev i g*F) = iw f g • F := by ext x; /-> x : ι → Y  ⊢ (((an i) f) ((ev i) g * F)) x = (iw f g • F) x -/ simp [an_def,Av_ap,h.e,iw,← mul_assoc,integral_mul_const]
lemma Ind.K (h : Ind i F) : Z.I (ev i f*F*G) = Z.I (F*an i f G) := by rw [an_def,← h.I]; congr 1; /-> ⊢ (ev i) f * F * G = F * ((ev i) f * G) -/ ring
lemma Ind.KK (h : Ind i F) (k : Ind i G) : Z.I (ev i f*F*(ev i g*G)) = iw f g*Z.I (F*G) := by rw [h.K,k.anev,rmul_smul]; /-> ⊢ Z.I (iw f g • (F * G)) = iw f g * Z.I (F * G) -/ simp
lemma Ind.KY (h : Ind i F) (k : Ind j G) (n : i ≠ j) : Z.I (ev i f*F*(ev j g*G)) = Z.I (an j g F*an i f G) := by
  rw [h.K,(Ind.evv n).anp,mul_comm,k.ann.K,mul_comm]
def Anti (U : Finset ι) (F : Rg ι Y) := ∀ i ∈ U, ∀ j ∈ U, i ≠ j → sw i j F = -F
def Alt (a : ι) (U : Finset ι) (F : Rg ι Y) := F-∑ j ∈ U, sw a j F
variable {U D : Finset ι} {a b : ι}
lemma swne (h : a ∉ U) (p : i ∈ U) (q : j ∈ U) : Equiv.swap i j a = a := Equiv.swap_apply_of_ne_of_ne (by grind) (by grind)
lemma Anti.sub (h : Anti U F) (s : D ⊆ U) : Anti D F := fun i p j q => h i (s p) j (s q)
lemma Anti.an (h : Anti U F) (n : a ∉ U) : Anti U (an a f F) := fun i p j q e => by rw [sw_an,swne n p q,h i p j q e,map_neg]
lemma Anti.ev (h : Anti U F) (n : a ∉ U) : Anti U (ev a f*F) := fun i p j q e => by rw [sw_mul,sw_ev,swne n p q,h i p j q e]; /-> ⊢ (Z.ev a) f * -F = -((Z.ev a) f * F) -/ ring
lemma Anti.min (h : Anti U F) (k : Anti U G) : Anti U (F-G) := fun i p j q e => by rw [map_sub,h i p j q e,k i p j q e]; /-> ⊢ -F - -G = -(F - G) -/ ring
lemma Anti.sm (h : Anti U F) (c : ℝ) : Anti U (c•F) := fun i p j q e => by rw [map_smul,h i p j q e,smul_neg]
lemma Anti.sum {κ : Type} {s : Finset κ} {F : κ → Rg ι Y} (h : ∀ k ∈ s, Anti U (F k)) : Anti U (∑ k ∈ s, F k) := fun i p j q e => by
  --> ⊢ (sw i j) (∑ k ∈ s, F k) = -∑ k ∈ s, F k
  rw [map_sum,← sum_neg_distrib]; scg k m; /-> k : κ;  m : k ∈ s  ⊢ (sw i j) (F k) = -F k -/ exact h k m i p j q e
lemma Anti.dis (h : Anti U F) (n : a ∉ U) (d : ∀ k ∈ D, k ∉ U) : Anti U (Alt a D F) := h.min (.sum fun k m i p j q e => by rw [sw_cj,swne n p q,swne (d k m) p q,h i p j q e,map_neg])
lemma Anti.alt (h : Anti U F) (n : a ∉ U) : Anti (insert a U) (Alt a U F) := by
  have A (j) (q : j ∈ U) : sw a j (Alt a U F) = -Alt a U F := by
    have : ∑ k ∈ U.erase j, sw a j (sw a k F) = ∑ k ∈ U.erase j, -sw a k F := by
      scg k m; rw [mem_erase] at m
      --> k : ι;  m : k ≠ j ∧ k ∈ U  ⊢ (sw a j) ((sw a k) F) = -(sw a k) F
      rw [← map_neg,← h j q k m.2 m.1.symm,sw_cj a k,Equiv.swap_apply_right,Equiv.swap_apply_of_ne_of_ne (by grind) m.1.symm,sw_c]
    rw [Alt,← add_sum_erase _ _ q,map_sub,map_add,map_sum,this,sw_sw,sum_neg_distrib]; /-> ⊢ (sw a j) F - (F + -∑ x ∈ U.erase j, (sw a x) F) = -(F - ((sw a j) F + ∑ x ∈ U.erase j, (sw a x) F)) -/ ring
  intro i p j q e
  --> i : ι;  p : i ∈ insert a U;  j : ι;  q : j ∈ insert a U;  e : i ≠ j
  --> ⊢ (sw i j) (Alt a U F) = -Alt a U F
  rw [mem_insert] at p q
  --> p : i = a ∨ i ∈ U;  q : j = a ∨ j ∈ U
  rcases p with rfl | p <;> rcases q with rfl | q
  --> e : j ≠ j;  n : j ∉ U;  A : ∀ j_1 ∈ U, (sw j j_1) (Alt j U F) = -Alt j U F
  --> ⊢ (sw j j) (Alt j U F) = -Alt j U F
  · simp at e
  --> n : i ∉ U;  A : ∀ j ∈ U, (sw i j) (Alt i U F) = -Alt i U F;  q : j ∈ U
  --> ⊢ (sw i j) (Alt i U F) = -Alt i U F
  · exact A j q
  --> p : i ∈ U;  n : j ∉ U;  A : ∀ j_1 ∈ U, (sw j j_1) (Alt j U F) = -Alt j U F
  --> ⊢ (sw i j) (Alt j U F) = -Alt j U F
  · rw [sw_c,A i p]
  --> p : i ∈ U;  q : j ∈ U
  have := sw_cj a i a j (Alt a U F)
  --> this : (sw a i) ((sw a j) (Alt a U F)) = (sw ((Equiv.swap a i) a) ((Equiv.swap a i) j)) ((sw a i) (Alt a U F))
  rw [Equiv.swap_apply_left,Equiv.swap_apply_of_ne_of_ne (by grind) e.symm] at this
  --> this : (sw a i) ((sw a j) (Alt a U F)) = (sw i j) ((sw a i) (Alt a U F))
  simp only [A i p,A j q,map_neg,neg_inj] at this; /-> this : -Alt a U F = (sw i j) (Alt a U F) -/ exact this.symm
lemma Anti.down (h : Anti (insert a U) G) (n : a ∉ U) (p : 0 ≤ I (Alt a U F*G)) : 0 ≤ I (F*G) := by
  have this (j) (q : j ∈ U) : I (sw a j F*G) = -I (F*G) := by rw [I_adj,h a (by simp) j (by simp [q]) (by grind),rmul_neg,map_neg]
  rw [Alt,sub_mul,sum_mul,map_sub,map_sum,sum_congr rfl this,sum_const,nsmul_eq_mul] at p
  --> p : 0 ≤ I (F * G) - ↑(#U) * -I (F * G)
  nlinarith [U.card.cast_nonneg (α := ℝ)]
lemma Anti.pos (h : Anti U F) (n : a ∉ U) : 0 ≤ I (F*Alt a U F) := (h.alt n).down n (I_sq _)
lemma Anti.qq (h : Anti U F) (k : Anti D F) (d : ∀ k ∈ U, k ∉ D) (au : a ∉ U) (ad : a ∉ D) (bu : b ∉ U) (bd : b ∉ D) (n : b ≠ a) :
    0 ≤ I ((F+F-sw b a F-(∑ j ∈ U, sw b j F+∑ j ∈ D, sw b j F))*Alt a U F) := by
  have m : b ∉ insert a U := by simp [n,bu]
  have p := (((h.alt au).alt m).sub (subset_insert _ _)).down au ((h.alt au).pos m)
  --> p : 0 ≤ I (F * Alt b (insert a U) (Alt a U F))
  have q := ((h.alt au).dis (D := D) m (by grind)).down au ((k.dis ad d).pos bd)
  --> q : 0 ≤ I (F * Alt b D (Alt a U F))
  generalize Alt a U F = G at *
  --> G : Rg ι Y;  p : 0 ≤ I (F * Alt b (insert a U) G);  q : 0 ≤ I (F * Alt b D G)
  --> ⊢ 0 ≤ I ((F + F - (sw b a) F - (∑ j ∈ U, (sw b j) F + ∑ j ∈ D, (sw b j) F)) * G)
  simp only [Alt,sum_insert au,add_mul,sub_mul,mul_add,mul_sub,sum_mul,mul_sum,map_add,map_sub,map_sum,I_adj] at *; /-> p : 0 ≤ I (F * G) - (I (F * (sw b a) G) + ∑ x ∈ U, I (F * (sw b x) G));  q : 0 ≤ I (F * G) - ∑ x ∈ D, I (F * (sw b x) G)  ⊢ 0 ≤ I (F * G) + I (F * G) - I (F * (sw b a) G) - (∑ x ∈ U, I (F * (sw b x) G) + ∑ x ∈ D, I (F * (sw b x) G)) -/ linarith
lemma Anti.pauli (h : Anti U F) (f) : ∑ i ∈ U, I (Z.an i f F*Z.an i f F) ≤ iw f f*I (F*F) := by
  let X := ∑ i ∈ U, Z.ev i f*Z.an i f F
  have a : I (X*F) = ∑ i ∈ U, I (Z.an i f F*Z.an i f F) := by simp only [X,sum_mul,map_sum,Ind.ans.K]
  have b : I (X*X) = iw f f*∑ i ∈ U, I (Z.an i f F*Z.an i f F) := by
    rw [sum_mul_sum,map_sum,mul_sum]; scg i p; rw [map_sum,sum_eq_single_of_mem i p,Ind.ans.KK .ans]
    --> i : ι;  p : i ∈ U
    --> ⊢ ∀ b ∈ U, b ≠ i → I ((Z.ev i) f * ((Z.an i) f) F * ((Z.ev b) f * ((Z.an b) f) F)) = 0
    intro j q e; rw [Ind.ans.KY .ans e.symm]
    --> j : ι;  q : j ∈ U;  e : j ≠ i
    --> ⊢ I (((Z.an j) f) (((Z.an i) f) F) * ((Z.an i) f) (((Z.an j) f) F)) = 0
    have t : sw i j (Z.an j f (Z.an i f F)) = _ := Ind.ans.ann.swe .ans
    --> t : (sw i j) (((Z.an j) f) (((Z.an i) f) F)) = ((Z.an j) f) (((Z.an i) f) F)
    rw [sw_an,sw_an,h i p j q e.symm] at t
    --> t : ((Z.an ((Equiv.swap i j) j)) f) (((Z.an ((Equiv.swap i j) i)) f) (-F)) = ((Z.an j) f) (((Z.an i) f) F)
    simp only [Equiv.swap_apply_left,Equiv.swap_apply_right,map_neg,an_comm e.symm] at t
    --> t : -((Z.an j) f) (((Z.an i) f) F) = ((Z.an j) f) (((Z.an i) f) F)
    rw [show Z.an j f (Z.an i f F) = 0 by ext x; have := congr($t x); simp at this ⊢; linarith]; /-> ⊢ I (0 * ((Z.an i) f) (((Z.an j) f) F)) = 0 -/ simp
  have c (t : ℝ) : 0 ≤ I (F*F)*(t*t)+2*I (X*F)*t+I (X*X) := by
    have := I_sq (t•F+X); simp only [add_mul,mul_add,map_add,smul_mul_assoc,mul_smul_comm,map_smul,smul_eq_mul,mul_comm F X] at this; /-> this : 0 ≤ t * (t * I (F * F)) + t * I (X * F) + (t * I (X * F) + I (X * X)) -/ linarith
  have d := discrim_le_zero c
  --> d : discrim (I (F * F)) (2 * I (X * F)) (I (X * X)) ≤ 0
  have e : 0 ≤ iw f f*I (F*F) := mul_nonneg (integral_nonneg fun y => mul_nonneg (Wt.p y).le (mul_self_nonneg _)) (I_sq _)
  rw [discrim,a,b] at d; by_contra! z; /-> d : (2 * ∑ i ∈ U, I (((Z.an i) f) F * ((Z.an i) f) F)) ^ 2 - 4 * I (F * F) * (iw f f * ∑ i ∈ U, I (((Z.an i) f) F * ((Z.an i) f) F)) ≤ 0;  z : iw f f * I (F * F) < ∑ i ∈ U, I (((Z.an i) f) F * ((Z.an i) f) F)  ⊢ False -/ nlinarith

variable (M : ℕ) (v : ℕ → Y →ᵇ ℝ)
def Qp (j : ι) (F : Rg ι Y) := F-∑ q ∈ range M, ev j (v q)*an j (v q) F
def On := ∀ p ∈ range M, ∀ q ∈ range M, iw (v p) (v q) = dl p q
variable {M v}
lemma On.bes (o : On M v) (j) (F : Rg ι Y) : I (Qp M v j F*Qp M v j F) = I (F*F)-∑ q ∈ range M, I (an j (v q) F*an j (v q) F) := by
  have this (q) (h : q ∈ range M) : an j (v q) (Qp M v j F) = 0 := by
    simp only [Qp,map_sub,map_sum,Ind.ans.anev]; rw [sum_congr rfl fun p k => by rw [o q h p k]]; /-> ⊢ ((an j) (v q)) F - ∑ p ∈ range M, dl q p • ((an j) (v p)) F = 0 -/ simp [dl,h]
  nth_rw 1 [Qp]; simp only [sub_mul,sum_mul,map_sub,map_sum,Ind.ans.K]
  --> ⊢ I (F * Qp M v j F) - ∑ x ∈ range M, I (((an j) (v x)) F * ((an j) (v x)) (Qp M v j F)) = …
  rw [sum_eq_zero fun q h => by simp [this q h],mul_comm]; /-> ⊢ I (Qp M v j F * F) - 0 = I (F * F) - ∑ q ∈ range M, I (((an j) (v q)) F * ((an j) (v q)) F) -/ simp only [Qp,sub_mul,sum_mul,map_sub,map_sum,Ind.ans.K,sub_zero]
lemma an_Qp (n : i ≠ j) : an i f (Qp M v j F) = Qp M v j (an i f F) := by simp only [Qp,map_sub,map_sum,(Ind.evv n).anp,an_comm n]
def s2 (M : ℕ) (f : Mt) : ℝ := ∑ p ∈ range M, ∑ q ∈ range M, f p q
abbrev T4 := ℕ → ℕ → Mt
def s4 (M : ℕ) (f : T4) : ℝ := s2 M fun p q => s2 M (f p q)
def l2 (M : ℕ) (g : Mt) (F : ℕ → ℕ → Rg ι Y) := ∑ p ∈ range M, ∑ q ∈ range M, g p q • F p q
def q4 (M : ℕ) (g : Mt) (A : T4) := s4 M fun p q r s => g p q*g r s*A p q r s
lemma I_l2 {F G : ℕ → ℕ → Rg ι Y} {g} : I (l2 M g F*l2 M g G) = q4 M g fun p q r s => I (F p q*G r s) := by
  simp only [l2,sum_mul]; simp only [mul_sum,map_sum,smul_mul_smul_comm,map_smul]; /-> ⊢ ∑ x ∈ range M, ∑ x_1 ∈ range M, ∑ x_2 ∈ range M, ∑ x_3 ∈ range M, (g x x_1 * g x_2 x_3) • I (F x x_1 * G x_2 x_3) = … -/ rfl
lemma map_l2 (L : Rg ι Y →ₗ[ℝ] Rg ι Y) {F g} : L (l2 M g F) = l2 M g fun p q => L (F p q) := by simp only [l2,map_sum,map_smul]
lemma Anti.l2 {F : ℕ → ℕ → Rg ι Y} (h : ∀ p q, Anti U (F p q)) (M g) : Anti U (l2 M g F) := .sum fun p _ => .sum fun q _ => (h p q).sm _
lemma q4_c {A B : T4} {g} (h : ∀ p ∈ range M, ∀ q ∈ range M, ∀ r ∈ range M, ∀ s ∈ range M, A p q r s = B p q r s) : q4 M g A = q4 M g B := by
  unfold q4 s4 s2; scg p a; scg q b; scg r c; scg s d; /-> p : ℕ;  a : p ∈ range M;  q : ℕ;  b : q ∈ range M;  r : ℕ;  c : r ∈ range M;  s : ℕ;  d : s ∈ range M  ⊢ (fun p q r s => g p q * g r s * A p q r s) p q r s = (fun p q r s => g p q * g r s * B p q r s) p q r s -/ simp only [h p a q b r c s d]
def ga (v : ℕ → Y →ᵇ ℝ) (F : Rg ι Y) (i : ι) : Mt := fun p q => I (an i (v p) F*an i (v q) F)
def da (v : ℕ → Y →ᵇ ℝ) (F : Rg ι Y) (i j : ι) : T4 := fun p q r s => I (an i (v p) (an j (v q) F)*an i (v r) (an j (v s) F))
lemma ga_s (p q) : ga v F i p q = ga v F i q p := by simp only [ga,mul_comm]
lemma qcond (o : On M v) (h : Anti U F) (k : Anti D F) (d : Disjoint U D) (ha : a ∉ U ∪ D) (hb : b ∉ U ∪ D) (n : a ≠ b) (ia : Ind a F) (ib : Ind b F) (g : Mt) :
    0 ≤ q4 M g fun p q r s => (4*(dl p r*dl q s)-2*(dl q r*dl p s))*I (F*F)+∑ j ∈ U ∪ D, (dl p s*ga v F j q r+dl q r*ga v F j p s-2*(dl q s*ga v F j p r)-2*(dl p r*ga v F j q s)+∑ k ∈ (U ∪ D).erase j, da v F j k p q r s) := by
  let T (p q) := ev a (v p)*(ev b (v q)*F)
  have ⟨au,ad⟩ := notMem_union.1 ha; have ⟨bu,bd⟩ := notMem_union.1 hb
  --> au : a ∉ U;  ad : a ∉ D;  bu : b ∉ U;  bd : b ∉ D
  have u : Anti U (l2 M g T) := .l2 (fun p q => (h.ev bu).ev au) _ _
  have w : Anti D (l2 M g T) := .l2 (fun p q => (k.ev bd).ev ad) _ _
  have P := add_nonneg (u.qq w (disjoint_left.1 d) au ad bu bd n.symm) (w.qq u (disjoint_right.1 d) ad au bd bu n.symm)
  --> P : 0 ≤ I ((l2 M g T + l2 M g T - (sw b a) (l2 M g T) - (∑ j ∈ U, (sw b j) (l2 M g T) + ∑ j ∈ D, (sw b j) (l2 M g T))) * Alt a U (l2 M g T)) + I ((l2 M g T + l2 M g T - (sw b a) (l2 M g T) - (∑ j ∈ D, (sw b j) (l2 M g T) + ∑ j ∈ U, (sw b j) (l2 M g T))) * Alt a D (l2 M g T))
  let L1 : Rg ι Y →ₗ[ℝ] Rg ι Y := .id+.id-sw b a-∑ j ∈ U ∪ D, sw b j
  let L2 : Rg ι Y →ₗ[ℝ] Rg ι Y := .id+.id-∑ j ∈ U ∪ D, sw a j
  replace P : 0 ≤ I (L1 (l2 M g T)*L2 (l2 M g T)) := by
    refine P.trans_eq ?_; rw [← map_add]; congr 1; simp [L1,L2,Alt,sum_union d]; ring
  rw [map_l2,map_l2,I_l2] at P
  --> P : 0 ≤ q4 M g fun p q r s => I (L1 (T p q) * L2 (T r s))
  refine P.trans_eq (q4_c fun p hp q hq r hr s hs => ?_)
  --> p : ℕ;  hp : p ∈ range M;  q : ℕ;  hq : q ∈ range M;  r : ℕ;  hr : r ∈ range M;  s : ℕ
  --> hs : s ∈ range M  ⊢ I (L1 (T p q) * L2 (T r s)) = …
  simp only [L1,L2,LinearMap.sub_apply,LinearMap.add_apply,LinearMap.id_apply,LinearMap.sum_apply]
  --> ⊢ I ((T p q + T p q - (sw b a) (T p q) - ∑ d ∈ U ∪ D, (sw b d) (T p q)) * (T r s + T r s - ∑ d ∈ U ∪ D, (sw a d) (T r s))) = …
  generalize U ∪ D = V at ha hb
  --> V : Finset ι;  ha : a ∉ V;  hb : b ∉ V
  --> ⊢ I ((T p q + T p q - (sw b a) (T p q) - ∑ d ∈ V, (sw b d) (T p q)) * (T r s + T r s - ∑ d ∈ V, (sw a d) (T r s))) = … + ∑ j ∈ V, (… + ∑ k ∈ V.erase j, da v F j k p q r s)
  have aj (j) (m : j ∈ V) : a ≠ j := fun e => ha (e ▸ m)
  have bj (j) (m : j ∈ V) : b ≠ j := fun e => hb (e ▸ m)
  have i1 (q) : Ind a (ev b (v q)*F) := (Ind.evv n).mul ia
  have e0 : sw b a (T p q) = T q p := by simp [T,sw_mul,sw_ev,ib.swe ia]; /-> ⊢ (ev b) (v p) * ((ev a) (v q) * F) = (ev a) (v q) * ((ev b) (v p) * F) -/ ring
  have e1 (p q) : I (T p q*T r s) = iw (v p) (v r)*(iw (v q) (v s)*I (F*F)) := by rw [(i1 q).KK (i1 s),ib.KK ib]
  have ea (j) (m : j ∈ V) (p) : an a (v p) (sw a j (T r s)) = ev b (v s)*(ev j (v r)*an j (v p) F) := by
    simp only [T,sw_mul,sw_ev,Equiv.swap_apply_left,Equiv.swap_apply_of_ne_of_ne n.symm (bj j m),(Ind.evv (aj j m)).anp,(Ind.evv n).anp,ia.answ]; /-> ⊢ (ev j) (v r) * ((ev b) (v s) * ((an j) (v p)) F) = (ev b) (v s) * ((ev j) (v r) * ((an j) (v p)) F) -/ ring
  have eb (j) (m : j ∈ V) : sw b j (T p q) = ev a (v p)*(ev j (v q)*sw b j F) := by
    simp only [T,sw_mul,sw_ev,Equiv.swap_apply_left,Equiv.swap_apply_of_ne_of_ne n (aj j m)]
  have i2 (j) (m : j ∈ V) : Ind a (ev j (v q)*sw b j F) := (Ind.evv (aj j m)).mul (ia.swn n (aj j m))
  have i3 (j) (m : j ∈ V) (p) : Ind b (ev j (v r)*an j (v p) F) := (Ind.evv (bj j m)).mul ib.ann
  have e2 (j) (m : j ∈ V) (p q) : I (T p q*sw a j (T r s)) = iw (v q) (v s)*ga v F j p r := by
    rw [(i1 q).K,ea j m,ib.KK (i3 j m p),mul_comm F,Ind.ans.K]; /-> ⊢ iw (v q) (v s) * I (((an j) (v p)) F * ((an j) (v r)) F) = iw (v q) (v s) * ga v F j p r -/ rfl
  have e3 (j) (m : j ∈ V) : I (sw b j (T p q)*T r s) = iw (v p) (v r)*ga v F j q s := by
    rw [eb j m,(i2 j m).KK (i1 s),mul_comm (_*sw b j F),ib.K,(Ind.evv (bj j m)).anp,ib.answ,mul_comm F,Ind.ans.K,ga_s]; /-> ⊢ iw (v p) (v r) * I (((an j) (v s)) F * ((an j) (v q)) F) = iw (v p) (v r) * ga v F j s q -/ rfl
  have e4 (j) (m : j ∈ V) (k) (l : k ∈ V) : I (sw b k (T p q)*sw a j (T r s)) = I (ev k (v q)*an k (v s) F*(ev j (v r)*an j (v p) F)) := by
    rw [eb k l,(i2 k l).K,ea j m,mul_comm,(i3 j m p).K,(Ind.evv (bj k l)).anp,ib.answ,mul_comm]
  have e5 (j) (m : j ∈ V) : ∑ k ∈ V, I (sw b k (T p q)*sw a j (T r s)) = dl q r*ga v F j p s+∑ k ∈ V.erase j, da v F j k p q r s := by
    rw [sum_congr rfl (e4 j m),← add_sum_erase _ _ m,Ind.ans.KK .ans,o q hq r hr,ga_s]; congr 1
    --> ⊢ ∑ x ∈ V.erase j, I ((ev x) (v q) * ((an x) (v s)) F * ((ev j) (v r) * ((an j) (v p)) F)) = ∑ k ∈ V.erase j, da v F j k p q r s
    scg k l; rw [Ind.ans.KY .ans (ne_of_mem_erase l),an_comm (ne_of_mem_erase l),mul_comm]; /-> k : ι;  l : k ∈ V.erase j  ⊢ I (((an j) (v p)) (((an k) (v q)) F) * ((an j) (v r)) (((an k) (v s)) F)) = da v F j k p q r s -/ rfl
  rw [e0]; clear_value T; simp only [mul_sub (_-_-_ : Rg ι Y),mul_add,mul_sum,map_sub,map_add,map_sum]
  --> ⊢ I ((T p q + T p q - T q p - ∑ d ∈ V, (sw b d) (T p q)) * T r s) + I ((T p q + T p q - T q p - ∑ d ∈ V, (sw b d) (T p q)) * T r s) - ∑ x ∈ V, I ((T p q + T p q - T q p - ∑ d ∈ V, (sw b d) (T p q)) * (sw a x) (T r s)) = …
  simp only [sub_mul,add_mul,sum_mul,map_add,map_sub,map_sum]
  simp +contextual only [e1,e2,e3,e5,o p hp,o q hq,hr,hs]
  simp only [sum_add_distrib,sum_sub_distrib,← mul_sum]; ring

def so (f : ι → ι → ℝ) : ℝ := ∑ i, ∑ j ∈ univ.erase i, f i j
lemma so_sw (f : ι → ι → ℝ) : so f = so fun i j => f j i := by simp only [so,sum_erase_eq_sub (mem_univ _),sum_sub_distrib]; rw [sum_comm]
lemma so_c {f g : ι → ι → ℝ} (h : ∀ i j, i ≠ j → f i j = g i j) : so f = so g := by unfold so; scg i a; scg j b; /-> i : ι;  a : i ∈ univ;  j : ι;  b : j ∈ univ.erase i  ⊢ f i j = g i j -/ exact h i j (ne_of_mem_erase b).symm
lemma so_le {f g : ι → ι → ℝ} (h : ∀ i j, i ≠ j → f i j ≤ g i j) : so f ≤ so g := sum_le_sum fun i _ => sum_le_sum fun j b => h i j (ne_of_mem_erase b).symm
lemma so_p {f : ι → ι → ℝ} (h : ∀ i j, i ≠ j → 0 ≤ f i j) : 0 ≤ so f := le_trans (by simp [so]) (so_le h)
lemma so_1 (f : ι → ℝ) : so (fun i _ => f i) = (Fintype.card ι-1)*∑ i, f i := by rw [so,mul_sum]; scg i a; rw [sum_erase_eq_sub a]; simp; /-> i : ι;  a : i ∈ univ  ⊢ ↑(Fintype.card ι) * f i - f i = (↑(Fintype.card ι) - 1) * f i -/ ring
lemma so_sub {f g : ι → ι → ℝ} : so (fun i j => f i j-g i j) = so f-so g := by simp only [so,sum_sub_distrib]
lemma so_add {f g : ι → ι → ℝ} : so (fun i j => f i j+g i j) = so f+so g := by simp only [so,sum_add_distrib]
lemma so_mul {f : ι → ι → ℝ} {c : ℝ} : so (fun i j => c*f i j) = c*so f := by simp only [so,mul_sum]
lemma so_sum {f : ℕ → ι → ι → ℝ} {s : Finset ℕ} : so (fun i j => ∑ k ∈ s, f k i j) = ∑ k ∈ s, so (f k) := by
  unfold so; rw [sum_comm (s := s)]; scg i a; /-> i : ι;  a : i ∈ univ  ⊢ ∑ j ∈ univ.erase i, (fun i j => ∑ k ∈ s, f k i j) i j = ∑ x ∈ s, ∑ j ∈ univ.erase i, f x i j -/ exact sum_comm
lemma I_ss (T : ι → Rg ι Y) : I ((∑ i, T i)*∑ i, T i) = ∑ i, I (T i*T i)+so fun i j => I (T i*T j) := by
  simp only [sum_mul_sum,map_sum,so,sum_erase_eq_sub (mem_univ _),sum_sub_distrib]; /-> ⊢ ∑ x, ∑ x_1, I (T x * T x_1) = ∑ i, I (T i * T i) + (∑ x, ∑ x_1, I (T x * T x_1) - ∑ i, I (T i * T i)) -/ ring
def Ga (v : ℕ → Y →ᵇ ℝ) (F : Rg ι Y) : Mt := fun p q => ∑ i, ga v F i p q
def Da (v : ℕ → Y →ᵇ ℝ) (F : Rg ι Y) : T4 := fun p q r s => so fun i j => da v F i j p q r s
lemma so_q4 {A : ι → ι → T4} {g} : so (fun i j => q4 M g (A i j)) = q4 M g fun p q r s => so fun i j => A i j p q r s := by simp only [q4,s4,s2,so_sum,so_mul]
def rs (F : Rg ι Y) : Rg (ι ⊕ Bool) Y := F.compContinuous ⟨fun x => x ∘ Sum.inl,by fun_prop⟩
lemma rs_ap (x) : rs F x = F (x ∘ Sum.inl) := rfl
lemma I_rs : I (rs F*rs G) = I (F*G) := by
  rw [I_def,← (volume_measurePreserving_sumPiEquivProdPi_symm fun _ : ι ⊕ Bool => Y).integral_comp',← mul_one (I (F*G)),← I_c (F := (1 : Rg Bool Y)) (c := 1) fun _ => rfl,I_def,I_def,← integral_prod_mul]
  --> ⊢ ∫ (x : (ι → Y) × (Bool → Y)), (∏ i, Wt.w ((MeasurableEquiv.sumPiEquivProdPi fun x => Y).symm x i)) * (rs F * rs G) ((MeasurableEquiv.sumPiEquivProdPi fun x => Y).symm x) = ∫ (z : (ι → Y) × (Bool → Y)), (∏ i, Wt.w (z.1 i)) * (F * G) z.1 * ((∏ i, Wt.w (z.2 i)) * 1 z.2) ∂volume.prod volume
  icg z; rw [Fintype.prod_sum_type]
  --> z : (ι → Y) × (Bool → Y)
  --> ⊢ ((∏ a₁, Wt.w (… z (Sum.inl a₁))) * ∏ a₂, Wt.w (… z (Sum.inr a₂))) * (rs F * rs G) ((MeasurableEquiv.sumPiEquivProdPi fun x => Y).symm z) = …
  change (∏ i, Wt.w (z.1 i))*(∏ i, Wt.w (z.2 i))*(F*G) z.1 = _*(_*1); /-> ⊢ ((∏ i, Wt.w (z.1 i)) * ∏ i, Wt.w (z.2 i)) * (F * G) z.1 = (∏ i, Wt.w (z.1 i)) * (F * G) z.1 * ((∏ i, Wt.w (z.2 i)) * 1) -/ ring
lemma an_rs : an (.inl i) f (rs F) = rs (an i f F) := by ext x; /-> x : ι ⊕ Bool → Y  ⊢ (((an (Sum.inl i)) f) (rs F)) x = (rs (((an i) f) F)) x -/ simp [an_def,Av_ap,rs_ap,update_comp_eq_of_injective _ Sum.inl_injective]
lemma Anti.rs (h : Anti U F) : Anti (U.map .inl) (rs F) := by
  simp only [Anti,forall_mem_map]; intro i p j q e; ext x
  --> i : ι;  p : i ∈ U;  j : ι;  q : j ∈ U;  e : Embedding.inl i ≠ Embedding.inl j;  x : ι ⊕ Bool → Y
  --> ⊢ ((sw (Embedding.inl i) (Embedding.inl j)) (Z.rs F)) x = (-Z.rs F) x
  simpa [sw_ap,rs_ap,comp_def,Sum.inl_injective.swap_apply] using congr($(h i p j q (by simpa using e)) (x ∘ Sum.inl))
structure RDM (M : ℕ) (N : ℝ) (γ : Mt) (D : T4) : Prop where
  sy : ∀ p q r s, D p q r s = D q p s r
  Q : ∀ g, 0 ≤ q4 M g fun p q r s => 4*(dl p r*dl q s)-2*(dl q r*dl p s)+dl p s*γ q r+dl q r*γ p s-2*(dl q s*γ p r)-2*(dl p r*γ q s)+D p q r s
  S : ∀ g c, 0 ≤ c^2+2*c*s2 M (fun p q => g p q*γ q p)+q4 M g fun p r q s => dl p q*γ r s+D r q p s
  T : ∀ g, 0 ≤ q4 M g fun p r q s => 3*(dl p q*γ r s)-D r q p s-2*D r q s p
  P : ∀ A, (∀ g, 0 ≤ q4 M g A) → 0 ≤ s4 M fun p q r s => A p q r s*D p q r s
  B : ∀ A, Psd M A → 0 ≤ s2 M fun p r => A p r*((N-1)*γ p r-∑ q ∈ range M, D p q r q)
  C : ∀ x, 0 ≤ bil M M (fun p r => 2*(N-∑ q ∈ range M, γ q q)*dl p r-((N-1)*γ p r-∑ q ∈ range M, D p q r q)) x x
  q : 0 ≤ N*(N-1)-2*(N-1)*∑ q ∈ range M, γ q q+s2 M fun p q => D p q p q
lemma On.bes2 (o : On M v) (j) (F G : Rg ι Y) : I (Qp M v j F*Qp M v j G) = I (F*G)-∑ q ∈ range M, I (an j (v q) F*an j (v q) G) := by
  have := o.bes j (F+G)
  --> this : I (Qp M v j (F + G) * Qp M v j (F + G)) = I ((F + G) * (F + G)) - ∑ q ∈ range M, I (((an j) (v q)) (F + G) * ((an j) (v q)) (F + G))
  rw [show Qp M v j (F+G) = Qp M v j F+Qp M v j G by simp only [Qp,map_add,mul_add,sum_add_distrib]; ring] at this
  --> this : I ((Qp M v j F + Qp M v j G) * (Qp M v j F + Qp M v j G)) = …
  simp only [map_add,mul_add,add_mul,o.bes,sum_add_distrib,mul_comm G F,mul_comm (Qp M v j G) (Qp M v j F),mul_comm (an j _ G) (an j _ F)] at this; linarith
lemma I_p (h : ∀ x, 0 ≤ F x) : 0 ≤ I F := by simpa using I_mono (F := 0) h
lemma rdm (o : On M v) (h : Anti U F) (k : Anti Uᶜ F) (n1 : I (F*F) = 1) : RDM M (Fintype.card ι) (Ga v F) (Da v F) := by
  let T (g) (i : ι) := l2 M g fun p r => ev i (v p)*an i (v r) F
  have t1 (g) : ∑ i, I (T g i*T g i) = q4 M g fun p r q s => dl p q*Ga v F r s := by
    simp only [T,I_l2,Ind.ans.KK .ans]
    --> ⊢ (∑ x, q4 M g fun p q r s => iw (v p) (v r) * I (((an x) (v q)) F * ((an x) (v s)) F)) = …
    trans q4 M g fun p r q s => iw (v p) (v q)*Ga v F r s
    --> ⊢ … = q4 M g fun p r q s => iw (v p) (v q) * Ga v F r s
    · simp only [q4,s4,s2,Ga,ga,mul_sum,sum_comm (s := (univ : Finset ι))]
    --> ⊢ (q4 M g fun p r q s => iw (v p) (v q) * Ga v F r s) = q4 M g fun p r q s => dl p q * Ga v F r s
    exact q4_c fun p a _ _ q b _ _ => by rw [o p a q b]
  have t2 (g) (i j) (n : i ≠ j) : I (T g i*T g j) = q4 M g fun p r q s => da v F i j r q p s := by
    simp only [T,I_l2,Ind.ans.KY .ans n,an_comm n.symm,da]
  have t3 (g) (i j) (n : i ≠ j) : I (T g i*sw i j (T g i)) = q4 M g fun p r q s => da v F i j r q s p := by
    simp only [T,map_l2,I_l2,sw_mul,sw_ev,Equiv.swap_apply_left,Ind.ans.KY Ind.ans.swr n,Ind.ans.answ,an_comm n.symm,da]
  have b1 (p r) : (Fintype.card ι-1)*Ga v F p r-∑ q ∈ range M, Da v F p q r q = so fun i j => I (an i (v p) (Qp M v j F)*an i (v r) (Qp M v j F)) := by
    simp only [Ga,Da,← so_1,← so_sum,← so_sub]; refine so_c fun i j n => ?_
    --> i j : ι;  n : i ≠ j  ⊢ ga v F i p r - ∑ k ∈ range M, da v F i j p k r k = …
    simp only [an_Qp n,o.bes2,ga,da,an_comm n]
  have b2 : Fintype.card ι-∑ q ∈ range M, Ga v F q q = ∑ j, I (Qp M v j F*Qp M v j F) := by
    simp [o.bes,n1,Ga,ga]; /-> ⊢ ∑ q ∈ range M, ∑ i, I (((an i) (v q)) F * ((an i) (v q)) F) = ∑ x, ∑ q ∈ range M, I (((an x) (v q)) F * ((an x) (v q)) F) -/ exact sum_comm
  constructor
  --> ⊢ ∀ (p q r s : ℕ), Da v F p q r s = Da v F q p s r
  · intro p q r s; rw [Da,so_sw]; /-> p q r s : ℕ  ⊢ (so fun i j => da v F j i p q r s) = Da v F q p s r -/ exact so_c fun i j n => by simp only [da,an_comm n]
  --> ⊢ ∀ (g : Mt), 0 ≤ q4 M g fun p q r s => 4 * (dl p r * dl q s) - 2 * (dl q r * dl p s) + dl p s * Ga v F q r + dl q r * Ga v F p s - 2 * (dl q s * Ga v F p r) - 2 * (dl p r * Ga v F q s) + Da v F p q r s
  · intro g
    --> g : Mt
    have z (b) : Ind (.inr b) (rs F) := ⟨fun x y => by simp [rs_ap,comp_def]⟩
    refine (qcond o h.rs k.rs ((disjoint_map _).2 disjoint_compl_right) (by simp) (by simp) (by simp) (z true) (z false) g).trans_eq ?_
    --> ⊢ (q4 M g fun p q r s => (4 * (dl p r * dl q s) - 2 * (dl q r * dl p s)) * I (rs F * rs F) + ∑ j ∈ map Embedding.inl U ∪ map Embedding.inl Uᶜ, (dl p s * ga v (rs F) j q r + dl q r * ga v (rs F) j p s - 2 * (dl q s * ga v (rs F) j p r) - 2 * (dl p r * ga v (rs F) j q s) + ∑ k ∈ (map Embedding.inl U ∪ map Embedding.inl Uᶜ).erase j, da v (rs F) j k p q r s)) = …
    congr 1; ext p q r s
    --> p q r s : ℕ  ⊢ (long)
    simp only [← map_union,union_compl,sum_map,← map_erase]
    --> ⊢ … + ∑ x, (dl p s * ga v (rs F) (Embedding.inl x) q r + dl q r * ga v (rs F) (Embedding.inl x) p s - 2 * (dl q s * ga v (rs F) (Embedding.inl x) p r) - 2 * (dl p r * ga v (rs F) (Embedding.inl x) q s) + ∑ x_1 ∈ univ.erase x, da v (rs F) (Embedding.inl x) (Embedding.inl x_1) p q r s) = …
    simp only [Embedding.inl_apply,ga,da,an_rs,I_rs,n1,Ga,Da,so,sum_add_distrib,sum_sub_distrib,← mul_sum]; ring
  --> ⊢ ∀ (g : Mt) (c : ℝ), 0 ≤ (c ^ 2 + 2 * c * s2 M fun p q => g p q * Ga v F q p) + q4 M g fun p r q s => dl p q * Ga v F r s + Da v F r q p s
  · intro g c
    --> g : Mt;  c : ℝ
    have a : I ((∑ i, T g i)*F) = s2 M fun p q => g p q*Ga v F q p := by
      simp only [T,l2,sum_mul,map_sum,smul_mul_assoc,map_smul,Ind.ans.K,s2,Ga,ga,mul_sum,sum_comm (s := (univ : Finset ι)),smul_eq_mul]
    have := I_sq (c•F+∑ i, T g i)
    --> this : 0 ≤ I ((c • F + ∑ i, T g i) * (c • F + ∑ i, T g i))
    simp only [add_mul,mul_add,map_add,smul_mul_assoc,mul_smul_comm,map_smul,smul_eq_mul,mul_comm F (∑ i, _),a,n1,I_ss,t1,so_c (t2 g),so_q4] at this
    --> this : 0 ≤ (c * (c * 1) + c * s2 M fun p q => g p q * Ga v F q p) + ((c * s2 M fun p q => g p q * Ga v F q p) + ((q4 M g fun p r q s => dl p q * Ga v F r s) + q4 M g fun p q r s => so fun i j => da v F i j q r p s))
    simp only [q4,s4,s2,mul_add,sum_add_distrib,Da] at this ⊢; linarith
  --> ⊢ ∀ (g : Mt), 0 ≤ q4 M g fun p r q s => 3 * (dl p q * Ga v F r s) - Da v F r q p s - 2 * Da v F r q s p
  · intro g
    --> g : Mt
    let e (i) : ℝ := if i ∈ U then 1 else -1
    have a := I_sq (∑ i, e i•T g i)
    --> a : 0 ≤ I ((∑ i, e i • T g i) * ∑ i, e i • T g i)
    have ee (i) : e i*e i = 1 := by simp only [e]; /-> ⊢ ((if i ∈ U then 1 else -1) * if i ∈ U then 1 else -1) = 1 -/ split_ifs <;> norm_num
    simp only [I_ss,smul_mul_smul_comm,map_smul,smul_eq_mul,ee,one_mul] at a
    --> a : 0 ≤ ∑ x, I (T g x * T g x) + so fun i j => e i * e j * I (T g i * T g j)
    have b : so (fun i j => if (i ∈ U ↔ j ∈ U) then 0 else I (T g i*sw i j (T g i))) ≤ ∑ i, I (T g i*T g i) := by
      refine sum_le_sum fun i _ => ?_
      --> i : ι;  x✝ : i ∈ univ  ⊢ ∑ j ∈ univ.erase i, (fun i j => …) i j ≤ I (T g i * T g i)
      have z (V) (h : Anti V F) (n : i ∉ V) : 0 ≤ I (T g i*Alt i V (T g i)) := (Anti.l2 (fun p q => (h.an n).ev n) _ _).pos n
      simp only [Alt,mul_sub,mul_sum,map_sub,map_sum,sub_nonneg] at z
      --> z : ∀ (V : Finset ι), Anti V F → i ∉ V → ∑ x ∈ V, I (T g i * (sw i x) (T g i)) ≤ I (T g i * T g i)
      rw [sum_erase _ (by simp),sum_ite,sum_const_zero,zero_add]; apply z _ _ (by simp)
      --> ⊢ Anti {x | ¬(i ∈ U ↔ x ∈ U)} F
      by_cases m : i ∈ U
      --> m : i ∈ U
      exacts [k.sub (by simp [subset_iff,m]),h.sub (by simp [subset_iff,m])]
    have c : so (fun i j => I (T g i*T g j)+2*I (T g i*sw i j (T g i))) = so fun i j => 2*(if (i ∈ U ↔ j ∈ U) then 0 else I (T g i*sw i j (T g i)))-e i*e j*I (T g i*T g j) := by
      refine so_c fun i j n => ?_
      --> i j : ι;  n : i ≠ j
      --> ⊢ I (T g i * T g j) + 2 * I (T g i * (sw i j) (T g i)) = (2 * if i ∈ U ↔ j ∈ U then 0 else I (T g i * (sw i j) (T g i))) - e i * e j * I (T g i * T g j)
      have z (s : sw i j F = -F) : sw i j (T g i) = -T g j := by simp [T,l2,sw_mul,sw_ev,sw_an,s,rmul_neg]
      by_cases p : i ∈ U <;> by_cases q : j ∈ U
      --> p : i ∈ U;  q : j ∈ U
      · simp [e,p,q,z (h i p j q n),rmul_neg]; /-> ⊢ I (T g i * T g j) + -(2 * I (T g i * T g j)) = -I (T g i * T g j) -/ ring
      --> p : i ∈ U;  q : j ∉ U
      · simp [e,p,q]; /-> ⊢ I (T g i * T g j) + 2 * I (T g i * (sw i j) (T g i)) = 2 * I (T g i * (sw i j) (T g i)) + I (T g i * T g j) -/ ring
      --> p : i ∉ U;  q : j ∈ U
      · simp [e,p,q]; ring
      --> p : i ∉ U;  q : j ∉ U
      · simp [e,p,q,z (k i (by simpa) j (by simpa) n),rmul_neg]; ring
    rw [so_add,so_sub,so_mul,so_mul,so_c (t2 g),so_c (t3 g),so_q4,so_q4] at c; rw [t1] at a b
    --> a : 0 ≤ (q4 M g fun p r q s => dl p q * Ga v F r s) + so fun i j => e i * e j * I (T g i * T g j)
    --> b : … ≤ q4 M g fun p r q s => dl p q * Ga v F r s
    --> c : ((q4 M g fun p q r s => so fun i j => da v F i j q r p s) + 2 * q4 M g fun p q r s => so fun i j => da v F i j q r s p) = (2 * so fun i j => …) - so fun i j => e i * e j * I (T g i * T g j)
    simp only [q4,s4,s2,mul_sub,sum_sub_distrib,Da,mul_left_comm _ (2:ℝ),mul_left_comm _ (3:ℝ),← mul_sum] at a b c ⊢; linarith
  --> ⊢ ∀ (A : T4), (∀ (g : Mt), 0 ≤ q4 M g A) → 0 ≤ s4 M fun p q r s => A p q r s * Da v F p q r s
  · intro A p; simp only [s4,s2,Da,← so_mul,← so_sum]; refine so_p fun i j n => ?_
    --> A : T4;  p : ∀ (g : Mt), 0 ≤ q4 M g A;  i j : ι;  n : i ≠ j
    --> ⊢ 0 ≤ ∑ k ∈ range M, ∑ k_1 ∈ range M, ∑ k_2 ∈ range M, ∑ k_3 ∈ range M, A k k_1 k_2 k_3 * da v F i j k k_1 k_2 k_3
    simp only [da,← smul_eq_mul (A _ _ _ _),← map_smul I,← map_sum I]
    --> ⊢ 0 ≤ I (∑ x ∈ range M, ∑ x_1 ∈ range M, ∑ x_2 ∈ range M, ∑ x_3 ∈ range M, A x x_1 x_2 x_3 • (((an i) (v x)) (((an j) (v x_1)) F) * ((an i) (v x_2)) (((an j) (v x_3)) F)))
    refine I_p fun x => (p fun p q => an i (v p) (an j (v q) F) x).trans_eq ?_
    --> x : ι → Y  ⊢ q4 M (fun p q => (((an i) (v p)) (((an j) (v q)) F)) x) A = … x
    simp [q4,s4,s2]; /-> ⊢ ∑ x_1 ∈ range M, ∑ q ∈ range M, ∑ x_2 ∈ range M, ∑ x_3 ∈ range M, (((an i) (v x_1)) (((an j) (v q)) F)) x * (((an i) (v x_2)) (((an j) (v x_3)) F)) x * A x_1 q x_2 x_3 = ∑ x_1 ∈ range M, ∑ x_2 ∈ range M, ∑ x_3 ∈ range M, ∑ c ∈ range M, A x_1 x_2 x_3 c * ((((an i) (v x_1)) (((an j) (v x_2)) F)) x * (((an i) (v x_3)) (((an j) (v c)) F)) x) -/ scr
  --> ⊢ ∀ (A : Mt), Psd M A → 0 ≤ s2 M fun p r => A p r * ((↑(Fintype.card ι) - 1) * Ga v F p r - ∑ q ∈ range M, Da v F p q r q)
  · intro A p; simp only [b1,s2,← so_mul,← so_sum]; refine so_p fun i j n => ?_
    --> A : Mt;  p : Psd M A;  i j : ι;  n : i ≠ j
    --> ⊢ 0 ≤ ∑ k ∈ range M, ∑ k_1 ∈ range M, A k k_1 * I (((an i) (v k)) (Qp M v j F) * ((an i) (v k_1)) (Qp M v j F))
    simp only [← smul_eq_mul (A _ _),← map_smul I,← map_sum I]
    --> ⊢ 0 ≤ I (∑ x ∈ range M, ∑ x_1 ∈ range M, A x x_1 • (((an i) (v x)) (Qp M v j F) * ((an i) (v x_1)) (Qp M v j F)))
    refine I_p fun x => (p fun p => an i (v p) (Qp M v j F) x).trans_eq ?_
    --> x : ι → Y
    --> ⊢ (bil M M A (fun p => (((an i) (v p)) (Qp M v j F)) x) fun p => (((an i) (v p)) (Qp M v j F)) x) = … x
    simp [bil]; /-> ⊢ ∑ x_1 ∈ range M, ∑ x_2 ∈ range M, (((an i) (v x_1)) (Qp M v j F)) x * A x_1 x_2 * (((an i) (v x_2)) (Qp M v j F)) x = ∑ x_1 ∈ range M, ∑ c ∈ range M, A x_1 c * ((((an i) (v x_1)) (Qp M v j F)) x * (((an i) (v c)) (Qp M v j F)) x) -/ scr
  --> ⊢ ∀ (x : Vc), 0 ≤ bil M M (fun p r => 2 * (↑(Fintype.card ι) - ∑ q ∈ range M, Ga v F q q) * dl p r - ((↑(Fintype.card ι) - 1) * Ga v F p r - ∑ q ∈ range M, Da v F p q r q)) x x
  · intro x; simp only [b1,b2]; rw [bil_sub,bil_mul,sub_nonneg]
    --> x : Vc
    --> ⊢ bil M M (fun p r => so fun i j => I (((an i) (v p)) (Qp M v j F) * ((an i) (v r)) (Qp M v j F))) x x ≤ (2 * ∑ j, I (Qp M v j F * Qp M v j F)) * bil M M dl x x
    let f := ∑ p ∈ range M, x p•v p
    have a : iw f f = bil M M dl x x := by
      rw [← bil_c fun p a q b => o p (mem_range.2 a) q (mem_range.2 b)]; unfold iw
      --> ⊢ ∫ (y : Y), Wt.w y * (f y * f y) = bil M M (fun p q => ∫ (y : Y), Wt.w y * ((v p) y * (v q) y)) x x
      rw [← ibil (f := fun p q y => Wt.w y*(v p y*v q y)) fun p q => wb (v p*v q)]; icg y; simp [f]; rw [sum_mul_sum]; simp only [bil,mul_sum]; scg p a; scg q b; /-> y : Y;  p : ℕ;  a : p ∈ range M;  q : ℕ;  b : q ∈ range M  ⊢ Wt.w y * (x p * (v p) y * (x q * (v q) y)) = x p * (Wt.w y * ((v p) y * (v q) y)) * x q -/ ring
    trans so fun i j => I (an i f (Qp M v j F)*an i f (Qp M v j F))
    --> ⊢ … ≤ so fun i j => I (((an i) f) (Qp M v j F) * ((an i) f) (Qp M v j F))
    · simp only [f,map_sum,LinearMap.sum_apply,map_smul,LinearMap.smul_apply,sum_mul_sum,smul_mul_smul_comm,smul_eq_mul,so_sum,so_mul,bil]; apply le_of_eq; /-> ⊢ ∑ x_1 ∈ range M, ∑ x_2 ∈ range M, (x x_1 * so fun i j => I (((an i) (v x_1)) (Qp M v j F) * ((an i) (v x_2)) (Qp M v j F))) * x x_2 = ∑ x_1 ∈ range M, ∑ x_2 ∈ range M, x x_1 * x x_2 * so fun i j => I (((an i) (v x_1)) (Qp M v j F) * ((an i) (v x_2)) (Qp M v j F)) -/ scr
    --> ⊢ (so fun i j => I (((an i) f) (Qp M v j F) * ((an i) f) (Qp M v j F))) ≤ …
    rw [so_sw,← a,mul_sum,sum_mul]; refine sum_le_sum fun j _ => ?_
    --> j : ι;  x✝ : j ∈ univ
    --> ⊢ ∑ j_1 ∈ univ.erase j, (fun i j => I (((an j) f) (Qp M v i F) * ((an j) f) (Qp M v i F))) j j_1 ≤ 2 * I (Qp M v j F * Qp M v j F) * iw f f
    have z (V) (h : Anti V F) : Anti (V.erase j) (Qp M v j F) := (h.sub (erase_subset _ _)).min (.sum fun q _ => ((h.sub (erase_subset _ _)).an (by simp)).ev (by simp))
    rw [← union_compl U,erase_union_distrib,sum_union (disjoint_compl_right.mono (erase_subset _ _) (erase_subset _ _))]
    --> ⊢ ∑ x ∈ U.erase j, … j x + ∑ x ∈ Uᶜ.erase j, (fun i j => I (((an j) f) (Qp M v i F) * ((an j) f) (Qp M v i F))) j x ≤ …
    linarith [(z _ h).pauli f,(z _ k).pauli f]
  --> ⊢ 0 ≤ ↑(Fintype.card ι) * (↑(Fintype.card ι) - 1) - 2 * (↑(Fintype.card ι) - 1) * ∑ q ∈ range M, Ga v F q q + s2 M fun p q => Da v F p q p q
  · have := so_p fun (i j : ι) _ => I_sq (Qp M v i (Qp M v j F))
    --> this : 0 ≤ so fun i j => I (Qp M v i (Qp M v j F) * Qp M v i (Qp M v j F))
    rw [so_c fun i j _ => o.bes i _,so_sub,so_sw,so_1,← b2,so_sum] at this
    --> this : 0 ≤ (↑(Fintype.card ι) - 1) * (↑(Fintype.card ι) - ∑ q ∈ range M, Ga v F q q) - ∑ k ∈ range M, so fun i j => I (((an i) (v k)) (Qp M v j F) * ((an i) (v k)) (Qp M v j F))
    simp only [← b1,sum_sub_distrib,← mul_sum] at this; unfold s2; /-> this : 0 ≤ … - ((↑(Fintype.card ι) - 1) * ∑ q ∈ range M, Ga v F q q - ∑ x ∈ range M, ∑ q ∈ range M, Da v F x q x q)  ⊢ 0 ≤ … + ∑ p ∈ range M, ∑ q ∈ range M, (fun p q => Da v F p q p q) p q -/ linarith
end
end
section
structure Sm (f : Space → ℝ) : Prop where
  c : Ci f
  d : Dec f
  v : ∀ k, Dec (dv (eb k) f)
def TT (f g : Space → ℝ) : ℝ := (∑ k, S (dv (eb k) f) (dv (eb k) g))/2
variable {f g w : Space → ℝ} {a b : ℝ}
lemma Sm.G (h : 0 < a) (P) : Sm (G a P) := ⟨Gc _ _,Gd h P,fun k => by have := Gd h P; rw [Gv]; /-> this : Dec (Z.G a P)  ⊢ Dec fun x => Z.G a P x * (-2 * a * (x.ofLp k - P ↑k)) -/ dec⟩
lemma Sm.cs (h : Ci f) (c : HasCompactSupport f) : Sm f := ⟨h,.cs h.continuous c,fun _ => dcs h c _⟩
lemma dv_ad (p : Sm f) (q : Sm g) (c : ℝ) (v) : dv v (fun x => f x+c*g x) = fun x => dv v f x+c*dv v g x := by
  ext x; /-> x : Space  ⊢ dv v (fun x => f x + c * g x) x = dv v f x + c * dv v g x -/ simp [dv,((cid p.c x).hasFDerivAt.fun_add ((cid q.c x).hasFDerivAt.const_mul c)).fderiv]
lemma bT : Bl Sm TT := by
  refine ⟨.cs contDiff_const .zero,fun c p q => ⟨p.c.add (contDiff_const.mul q.c),bS.p c p.d q.d,fun k => ?_⟩,fun f g => by simp only [TT,bS.s],fun c p q r => ?_⟩
  --> f✝ g✝ : Space → ℝ;  c : ℝ;  p : Sm f✝;  q : Sm g✝;  k : Fin 3
  --> ⊢ Dec (dv (eb k) fun x => f✝ x + c * g✝ x)
  · rw [dv_ad p q]; /-> ⊢ Dec fun x => dv (eb k) f✝ x + c * dv (eb k) g✝ x -/ exact bS.p c (p.v k) (q.v k)
  --> f✝ g✝ h✝ : Space → ℝ;  c : ℝ;  p : Sm f✝;  q : Sm g✝;  r : Sm h✝
  --> ⊢ TT (fun x => f✝ x + c * g✝ x) h✝ = TT f✝ h✝ + c * TT g✝ h✝
  simp only [TT,dv_ad p q,bS.a c (p.v _) (q.v _) (r.v _),sum_add_distrib,← mul_sum]; /-> ⊢ (∑ x, S (dv (eb x) f✝) (dv (eb x) h✝) + c * ∑ i, S (dv (eb i) g✝) (dv (eb i) h✝)) / 2 = (∑ k, S (dv (eb k) f✝) (dv (eb k) h✝)) / 2 + c * ((∑ k, S (dv (eb k) g✝) (dv (eb k) h✝)) / 2) -/ ring
lemma TT_p (f) : 0 ≤ TT f f := div_nonneg (sum_nonneg fun _ _ => integral_nonneg fun _ => mul_self_nonneg _) (by simp)
lemma TT_G (p : 0 < a) (q : 0 < b) (P Q) : TT (G a P) (G b Q) = kk a P b Q*vol (a+b)*(a*b/(a+b))*(3-2*(a*b/(a+b))*dd P Q) := by
  unfold TT S; rw [← integral_finset_sum _ fun k _ => (((Sm.G p P).v k).mul ((Sm.G q Q).v k).pol).i]
  --> ⊢ (∫ (a_1 : Space), ∑ i, dv (eb i) (G a P) a_1 * dv (eb i) (G b Q) a_1) / 2 = …
  trans (∫ x, 4*a*b*(G a P x*G b Q x*∑ k : Fin 3, (x k-P k)*(x k-Q k)))/2
  --> ⊢ … = (∫ (x : Space), 4 * a * b * (G a P x * G b Q x * ∑ k, (x.ofLp k - P ↑k) * (x.ofLp k - Q ↑k))) / 2
  · congr 1; icg x; simp only [Gv,mul_sum]; /-> x : Space  ⊢ ∑ x_1, G a P x * (-2 * a * (x.ofLp x_1 - P ↑x_1)) * (G b Q x * (-2 * b * (x.ofLp x_1 - Q ↑x_1))) = ∑ i, 4 * a * b * (G a P x * G b Q x * ((x.ofLp i - P ↑i) * (x.ofLp i - Q ↑i))) -/ scr
  --> ⊢ (∫ (x : Space), 4 * a * b * (G a P x * G b Q x * ∑ k, (x.ofLp k - P ↑k) * (x.ofLp k - Q ↑k))) / 2 = …
  rw [integral_const_mul,GGk (by positivity),Gm3 (by positivity)]; simp only [dd,s3,md]; field_simp; /-> ⊢ 4 * kk a P b Q * vol (a + b) * ((a + b) * 3 + 2 * ((a * P 0 + b * Q 0 - (a + b) * P 0) * (a * P 0 + b * Q 0 - (a + b) * Q 0) + (a * P 1 + b * Q 1 - (a + b) * P 1) * (a * P 1 + b * Q 1 - (a + b) * Q 1) + (a * P 2 + b * Q 2 - (a + b) * P 2) * (a * P 2 + b * Q 2 - (a + b) * Q 2))) = kk a P b Q * vol (a + b) * 2 ^ 2 * ((a + b) * 3 - a * b * 2 * ((P 0 - Q 0) ^ 2 + (P 1 - Q 1) ^ 2 + (P 2 - Q 2) ^ 2)) -/ ring
lemma poin1 (p : 0 < a) {f d : ℝ → ℝ} (h : ∀ x, HasDerivAt f (d x) x) (c : Continuous d) (C) (b : ∀ x, ‖d x‖ ≤ C) (pf : Pol f) :
    2*a*∫ x, ex (-a*x^2)*(f x-f 0)^2 ≤ ∫ x, ex (-a*x^2)*d x^2 := by
  have g : Dec fun x : ℝ => ex (-a*x^2) := by simpa using Dec.gs (E := ℝ) p
  have pd : Pol d := .of c C b
  have qe {x} (n : x ≠ 0) : dslope f 0 x = (f x-f 0)/x := by simp [dslope_of_ne _ n,slope_def_field]
  have q0 : dslope f 0 0 = d 0 := by simp [(h 0).deriv]
  have pq : Pol (dslope f 0) := by
    refine .of (continuousOn_univ.1 ((continuousOn_dslope (by simp)).2 ⟨pf.c.continuousOn,(h 0).differentiableAt⟩)) C fun x => ?_
    --> x : ℝ  ⊢ |dslope f 0 x| ≤ C
    by_cases n : x = 0; rw [n,q0]; /-> n : x = 0  ⊢ |d 0| ≤ C -/ exact b 0
    --> n : ¬x = 0
    rw [qe n,abs_div,div_le_iff₀ (by positivity)]
    --> ⊢ |f x - f 0| ≤ C * |x|
    simpa using convex_univ.norm_image_sub_le_of_norm_hasDerivWithin_le (fun x _ => (h x).hasDerivWithinAt) (fun x _ => b x) (Set.mem_univ 0) (Set.mem_univ x)
  generalize dslope f 0 = q at *
  --> q : ℝ → ℝ;  qe : ∀ {x : ℝ}, x ≠ 0 → q x = (f x - f 0) / x;  q0 : q 0 = d 0;  pq : Pol q
  have D (x) : HasDerivAt (fun x => ex (-a*x^2)*((f x-f 0)*q x)) (ex (-a*x^2)*(2*q x*d x-q x^2-2*a*(f x-f 0)^2)) x := by
    by_cases n : x = 0
    --> n : x = 0
    · rw [n,hasDerivAt_iff_tendsto_slope]
      --> ⊢ Filter.Tendsto (slope … 0) (nhdsWithin 0 {0}ᶜ) (nhds (ex (-a * 0 ^ 2) * (2 * q 0 * d 0 - q 0 ^ 2 - 2 * a * (f 0 - f 0) ^ 2)))
      rw [show 2*q 0*d 0-q 0^2-2*a*(f 0-f 0)^2 = q 0^2 by rw [q0]; /-> ⊢ 2 * d 0 * d 0 - d 0 ^ 2 - 2 * a * (f 0 - f 0) ^ 2 = d 0 ^ 2 -/ ring]
      --> ⊢ Filter.Tendsto … (nhdsWithin 0 {0}ᶜ) (nhds (ex (-a * 0 ^ 2) * q 0 ^ 2))
      refine ((g.mul pq.sq).c.continuousWithinAt (x := 0)).tendsto.congr' (eventually_nhdsWithin_of_forall fun y m => ?_)
      --> y : ℝ;  m : y ∈ {0}ᶜ
      --> ⊢ ex (-a * y ^ 2) * q y ^ 2 = slope (fun x => ex (-a * x ^ 2) * ((f x - f 0) * q x)) 0 y
      simp [slope_def_field,qe m]; /-> ⊢ ex (-(a * y ^ 2)) * ((f y - f 0) / y) ^ 2 = ex (-(a * y ^ 2)) * ((f y - f 0) * ((f y - f 0) / y)) / y -/ ring
    --> n : ¬x = 0
    have u := (h x).sub_const (f 0)
    --> u : HasDerivAt (fun x => f x - f 0) (d x) x
    refine ((((hasDerivAt_pow 2 x).const_mul (-a)).exp.fun_mul (u.fun_mul (u.fun_div (hasDerivAt_id' x) n))).congr_deriv ?_).congr_of_eventuallyEq ((eventually_ne_nhds n).mono fun y m => by simp only [qe m])
    --> ⊢ ex (-a * x ^ 2) * (-a * (↑2 * x ^ (2 - 1))) * ((f x - f 0) * ((f x - f 0) / x)) + ex (-a * x ^ 2) * (d x * ((f x - f 0) / x) + (f x - f 0) * ((d x * x - (f x - f 0) * 1) / x ^ 2)) = ex (-a * x ^ 2) * …
    rw [qe n]; norm_num; field_simp; /-> ⊢ (f x - f 0) * (-(a * x ^ 2 * 2 * (f x - f 0)) + (x * d x + (x * d x - (f x - f 0)))) = (f x - f 0) * (x * 2 * d x - (f x - f 0) - a * x ^ 2 * 2 * (f x - f 0)) -/ ring
  have z := integral_eq_zero_of_hasDerivAt_of_integrable D (by dec) (by dec)
  --> z : ∫ (x : ℝ), ex (-a * x ^ 2) * (2 * q x * d x - q x ^ 2 - 2 * a * (f x - f 0) ^ 2) = 0
  rw [← sub_nonneg,← integral_const_mul,← integral_sub (by dec) (by dec)]
  --> ⊢ 0 ≤ ∫ (a_1 : ℝ), ex (-a * a_1 ^ 2) * d a_1 ^ 2 - 2 * a * (ex (-a * a_1 ^ 2) * (f a_1 - f 0) ^ 2)
  refine z.ge.trans (integral_mono (by dec) (by dec) fun x => ?_)
  --> x : ℝ
  --> ⊢ ex (-a * x ^ 2) * (2 * q x * d x - q x ^ 2 - 2 * a * (f x - f 0) ^ 2) ≤ ex (-a * x ^ 2) * d x ^ 2 - 2 * a * (ex (-a * x ^ 2) * (f x - f 0) ^ 2)
  nlinarith [mul_nonneg (Real.exp_pos (-a*x^2)).le (sq_nonneg (q x-d x))]
lemma poin (p : 0 < a) (P) (s : Sm f) : ∫ x, G a P x*(f x*f x) ≤ S (G a P) f^2/vol a+1/a*∫ x, G a P x*((∑ k, dv (eb k) f x^2)/2) := by
  letI : Wt ℝ := ⟨fun x => ex (-a*x^2)/√(π/a),fun _ => by positivity,by rw [integral_div,integral_gaussian,div_self (by positivity)]⟩
  have W (x : ℝ) : Wt.w x = ex (-a*x^2)/√(π/a) := rfl
  let B {g : Space → ℝ} (h : Dec g) : Rg (Fin 3) ℝ := h.B.compContinuous ⟨fun x => WithLp.toLp 2 x+pt P,by fun_prop⟩
  have Ba {g} (h : Dec g) (x) : B h x = g (WithLp.toLp 2 x+pt P) := rfl
  have vp := volp p
  --> vp : 0 < vol a
  have IB {g} (h : Dec g) : I (B h) = (∫ x, G a P x*g x)/vol a := by
    rw [← integral_add_right_eq_self _ (pt P),← mpi (PiLp.volume_preserving_toLp (Fin 3)) (((Gd p P).mul h.pol).shift _).i,← integral_div,I_def]; icg x
    --> x : Fin 3 → ℝ
    --> ⊢ (∏ i, Wt.w (x i)) * (B h) x = G a P (WithLp.toLp 2 x + pt P) * g (WithLp.toLp 2 x + pt P) / vol a
    simp only [Ba,G,add_sub_cancel_right,ns,Fin.prod_univ_three,W,mul_add,Real.exp_add,div_mul_div_comm,Real.mul_self_sqrt (show 0 ≤ π/a by positivity),vol]; /-> ⊢ ex (-a * x 0 ^ 2) * ex (-a * x 1 ^ 2) * ex (-a * x 2 ^ 2) / (π / a * √(π / a)) * g (WithLp.toLp 2 x + pt P) = ex (-a * x 0 ^ 2) * ex (-a * x 1 ^ 2) * ex (-a * x 2 ^ 2) * g (WithLp.toLp 2 x + pt P) / (π / a * √(π / a)) -/ ring
  have e (k) : I (B s.d*B s.d)-I (Av k (B s.d)*Av k (B s.d)) ≤ 1/(2*a)*I (B (s.v k).sq) := by
    have u : ∀ x, Av k (B s.d*B s.d) x ≤ (Av k (B s.d)*Av k (B s.d)+(1/(2*a))•Av k (B (s.v k).sq)) x := by
      intro x
      --> x : Fin 3 → ℝ
      have := poin1 p (f := fun t => B s.d (update x k t)) (d := fun t => B (s.v k) (update x k t)) (fun t => by
        --> t : ℝ  ⊢ HasDerivAt (fun t => (B ⋯) (update x k t)) ((B ⋯) (update x k t)) t
        have L (t) : WithLp.toLp 2 (update x k t)+pt P = WithLp.toLp 2 (update x k 0)+pt P+t•eb k := by ext j; /-> j : Fin 3  ⊢ (WithLp.toLp 2 (update x k t) + pt P).ofLp j = (WithLp.toLp 2 (update x k 0) + pt P + t • eb k).ofLp j -/ by_cases h : j = k <;> simp [h,eb,add_comm]
        generalize WithLp.toLp 2 (update x k 0)+pt P = y at L
        --> y : WithLp 2 (Fin 3 → ℝ);  L : ∀ (t : ℝ), WithLp.toLp 2 (update x k t) + pt P = y + t • eb k
        simp only [Ba,L]; exact dv_line (cid s.c) _ _ _) (by fun_prop) _ (fun _ => (B _).norm_coe_le_norm _) (Pol.bcf _ (by fun_prop))
      --> this : 2 * a * ∫ (x_1 : ℝ), ex (-a * x_1 ^ 2) * ((B ⋯) (update x k x_1) - (B ⋯) (update x k 0)) ^ 2 ≤ ∫ (x_1 : ℝ), ex (-a * x_1 ^ 2) * (B ⋯) (update x k x_1) ^ 2
      generalize B s.d (update x k 0) = c at this
      --> c : ℝ;  this : 2 * a * ∫ (x_1 : ℝ), ex (-a * x_1 ^ 2) * ((B ⋯) (update x k x_1) - c) ^ 2 ≤ …
      have z : Av k (B s.d*B s.d-(2*c)•B s.d+c^2•1) x ≤ 1/(2*a)*Av k (B (s.v k).sq) x := by
        simp only [Av_ap,W,div_mul_eq_mul_div _ √_,integral_div]; rw [← mul_div_assoc]; gcongr
        --> ⊢ ∫ (a_1 : ℝ), ex (-a * a_1 ^ 2) * … (update x k a_1) ≤ 1 / (2 * a) * ∫ (a_1 : ℝ), ex (-a * a_1 ^ 2) * (B ⋯) (update x k a_1)
        rw [one_div,le_inv_mul_iff₀ (by positivity)]; refine le_of_eq_of_le ?_ this; congr 1; icg y; simp; /-> y : ℝ  ⊢ (B ⋯) (update x k y) * (B ⋯) (update x k y) - 2 * c * (B ⋯) (update x k y) + c ^ 2 = ((B ⋯) (update x k y) - c) ^ 2 -/ ring
      simp only [map_add,map_sub,map_smul,Ind.eq (i := k) (F := (1 : Rg _ ℝ)) ⟨by simp⟩] at z
      --> z : ((Av k) (B ⋯ * B ⋯) - (2 * c) • (Av k) (B ⋯) + c ^ 2 • 1) x ≤ 1 / (2 * a) * ((Av k) (B ⋯)) x
      simp at z ⊢; /-> z : ((Av k) (B ⋯ * B ⋯)) x - 2 * c * ((Av k) (B ⋯)) x + c ^ 2 ≤ a⁻¹ * 2⁻¹ * ((Av k) (B ⋯)) x  ⊢ ((Av k) (B ⋯ * B ⋯)) x ≤ ((Av k) (B ⋯)) x * ((Av k) (B ⋯)) x + a⁻¹ * 2⁻¹ * ((Av k) (B ⋯)) x -/ nlinarith [sq_nonneg (c-Av k (B s.d) x)]
    have := I_mono u; simp only [map_add,map_smul,I_Av,smul_eq_mul] at this; /-> this : I (B ⋯ * B ⋯) ≤ I ((Av k) (B ⋯) * (Av k) (B ⋯)) + 1 / (2 * a) * I (B ⋯) -/ linarith
  have c (x) : Av 0 (Av 1 (Av 2 (B s.d))) x = Av 0 (Av 1 (Av 2 (B s.d))) 0 := by
    simp only [Av_ap]; icg y; congr 1; icg z; congr 1; icg t; congr 2; ext j; /-> y z t : ℝ;  j : Fin 3  ⊢ update (update (update x 0 y) 1 z) 2 t j = update (update (update 0 0 y) 1 z) 2 t j -/ fin_cases j <;> simp
  have c1 := I_c c; simp only [I_Av] at c1
  --> c1 : I (B ⋯) = ((Av 0) ((Av 1) ((Av 2) (B ⋯)))) 0
  have c2 := I_c (F := Av 0 (Av 1 (Av 2 (B s.d)))*Av 0 (Av 1 (Av 2 (B s.d)))) (c := I (B s.d)^2) fun x => by simp [c x,c1,sq]
  --> c2 : I ((Av 0) ((Av 1) ((Av 2) (B ⋯))) * (Av 0) ((Av 1) ((Av 2) (B ⋯)))) = I (B ⋯) ^ 2
  have : I (B (s.d.mul s.d.pol)) ≤ I (B s.d)^2+1/(2*a)*∑ k, I (B (s.v k).sq) := by
    change I (B s.d*B s.d) ≤ _
    --> ⊢ I (B ⋯ * B ⋯) ≤ I (B ⋯) ^ 2 + 1 / (2 * a) * ∑ k, I (B ⋯)
    rw [Fin.sum_univ_three]; /-> ⊢ I (B ⋯ * B ⋯) ≤ I (B ⋯) ^ 2 + 1 / (2 * a) * (I (B ⋯) + I (B ⋯) + I (B ⋯)) -/ linarith [e 0,e 1,e 2,efron 1 2 (B s.d),efron 0 2 (B s.d),efron 0 1 (Av 2 (B s.d))]
  simp only [IB,← sum_div] at this; rw [div_le_iff₀ vp] at this
  --> this : ∫ (x : Space), G a P x * (f x * f x) ≤ (((∫ (x : Space), G a P x * f x) / vol a) ^ 2 + 1 / (2 * a) * ((∑ i, ∫ (x : Space), G a P x * dv (eb i) f x ^ 2) / vol a)) * vol a
  simp only [← mul_div_assoc,integral_div,mul_sum]; rw [integral_finset_sum _ fun k _ => ((Gd p P).mul (s.v k).sq.pol).i]
  --> ⊢ … ≤ S (G a P) f ^ 2 / vol a + (1 / a * ∑ i, ∫ (a_1 : Space), G a P a_1 * dv (eb i) f a_1 ^ 2) / 2
  refine this.trans_eq ?_; unfold S; /-> ⊢ (((∫ (x : Space), G a P x * f x) / vol a) ^ 2 + 1 / (2 * a) * ((∑ i, ∫ (x : Space), G a P x * dv (eb i) f x ^ 2) / vol a)) * vol a = (∫ (x : Space), G a P x * f x) ^ 2 / vol a + … -/ field_simp
lemma TT_i (s : Sm f) : TT f f = ∫ x, (∑ k, dv (eb k) f x^2)/2 := by
  rw [integral_div,integral_finset_sum _ fun k _ => (s.v k).sq.i]; /-> ⊢ TT f f = (∑ i, ∫ (a : Space), dv (eb i) f a ^ 2) / 2 -/ simp only [TT,S,sq]
lemma capP (P : Space) : Pol fun x : Space => (max ‖x-P‖ 0.002)⁻¹ := .of (.inv₀ (by fun_prop) fun x => by positivity) 0.002⁻¹ fun x => by
  --> ⊢ |(max ‖x - P‖ 2e-3)⁻¹| ≤ 2e-3⁻¹
  rw [abs_of_pos (by positivity)]; gcongr; /-> ⊢ 2e-3 ≤ max ‖x - P‖ 2e-3 -/ simp
lemma hardy (s : Sm f) (P : Space) : Wk (fun x => ‖x-P‖⁻¹) f f ≤ 0.004*TT f f+∫ x, f x*f x*(max ‖x-P‖ 0.002)⁻¹ := by
  have d := s.d; have v := s.v; have cp := capP P
  --> d : Dec f;  v : ∀ (k : Fin 3), Dec (dv (eb k) f);  cp : Pol fun x => (max ‖x - P‖ 2e-3)⁻¹
  have A (e : ℝ) (p : 0 < e) : ∫ x, f x*f x*(‖x-P‖*(‖x-P‖^2+e)⁻¹) ≤ 0.004*TT f f+∫ x, f x*f x*(max ‖x-P‖ 0.002)⁻¹ := by
    let u (x : Space) := (‖x-P‖^2+e)⁻¹
    have du : Differentiable ℝ u := (((differentiable_id.sub_const P).norm_sq ℝ).add_const e).inv fun x => by positivity
    have pu : Pol u := .of du.continuous e⁻¹ fun x => by simp only [u]; rw [abs_of_pos (by positivity)]; gcongr; /-> x : Space  ⊢ e ≤ ‖x - P‖ ^ 2 + e -/ simp
    have e1 (k) : dv (eb k) (fun x => (x k-P k)*u x) = fun x => u x-2*((x k-P k)*u x)^2 := funext fun x => dv_eq (by fun_prop)
      (((cline x k (P k)).fun_mul (((nline x P k).add_const e).fun_inv (by positivity))).congr_deriv (by simp [u]; field_simp; /-> k : Fin 3;  x : Space  ⊢ ‖x - P‖ ^ 2 + e + -((x.ofLp k - P.ofLp k) ^ 2 * 2) = ‖x - P‖ ^ 2 + e - (x.ofLp k - P.ofLp k) ^ 2 * 2 -/ ring))
    have e2 (k) : dv (eb k) (fun x => f x*f x) = _ := funext (dv_mul (cid s.c) (cid s.c) _)
    --> e2 : ∀ (k : Fin 3), (dv (eb k) fun x => f x * f x) = fun x => f x * dv (eb k) f x + f x * dv (eb k) f x
    have z : ∫ x, ∑ k, (f x*f x*(u x-2*((x k-P k)*u x)^2)+(f x*dv (eb k) f x+f x*dv (eb k) f x)*((x k-P k)*u x)) = 0 := by
      clear_value u
      rw [integral_finset_sum _ fun k _ => by dec]; refine sum_eq_zero fun k _ => ?_
      --> k : Fin 3;  x✝ : k ∈ univ
      --> ⊢ ∫ (a : Space), f a * f a * (u a - 2 * ((a.ofLp k - P.ofLp k) * u a) ^ 2) + (f a * dv (eb k) f a + f a * dv (eb k) f a) * ((a.ofLp k - P.ofLp k) * u a) = 0
      have := ibp (g := fun x => (x k-P k)*u x) (eb k) ((cid s.c).fun_mul (cid s.c)) (by fun_prop) (by dec) (by rw [e2]; dec) (by dec) (by rw [e1]; /-> ⊢ Pol fun x => u x - 2 * ((x.ofLp k - P.ofLp k) * u x) ^ 2 -/ dec)
      --> this : ∫ (x : Space), f x * f x * dv (eb k) (fun x => (x.ofLp k - P.ofLp k) * u x) x = -∫ (x : Space), dv (eb k) (fun i => f i * f i) x * ((x.ofLp k - P.ofLp k) * u x)
      rw [e1,e2] at this; rw [integral_add (by dec) (by dec),this]; /-> this : ∫ (x : Space), f x * f x * (fun x => u x - 2 * ((x.ofLp k - P.ofLp k) * u x) ^ 2) x = -∫ (x : Space), (fun x => f x * dv (eb k) f x + f x * dv (eb k) f x) x * ((x.ofLp k - P.ofLp k) * u x)  ⊢ (-∫ (x : Space), (fun x => f x * dv (eb k) f x + f x * dv (eb k) f x) x * ((x.ofLp k - P.ofLp k) * u x)) + ∫ (a : Space), … = 0 -/ simp
    have h1 (x) : u x*(‖x-P‖^2+e) = 1 := inv_mul_cancel₀ (by positivity)
    have h2 (x) : 0 < u x := by simp only [u]; /-> ⊢ 0 < (‖x - P‖ ^ 2 + e)⁻¹ -/ positivity
    change ∫ x, f x*f x*(‖x-P‖*u x) ≤ _; clear_value u
    --> ⊢ ∫ (x : Space), f x * f x * (‖x - P‖ * u x) ≤ 4e-3 * TT f f + ∫ (x : Space), f x * f x * (max ‖x - P‖ 2e-3)⁻¹
    rw [← sub_nonneg,TT_i s,← integral_const_mul,← integral_add (by dec) (by dec),← integral_sub (by dec) (by dec)]
    --> ⊢ 0 ≤ ∫ (a : Space), 4e-3 * ((∑ k, dv (eb k) f a ^ 2) / 2) + f a * f a * (max ‖a - P‖ 2e-3)⁻¹ - f a * f a * (‖a - P‖ * u a)
    have z' := congr(-0.001*$z); rw [mul_zero,← integral_const_mul] at z'
    --> z' : ∫ (a : Space), -1e-3 * ∑ k, (f a * f a * (u a - 2 * ((a.ofLp k - P.ofLp k) * u a) ^ 2) + (f a * dv (eb k) f a + f a * dv (eb k) f a) * ((a.ofLp k - P.ofLp k) * u a)) = 0
    refine z'.ge.trans (integral_mono (by dec) (by dec) fun x => ?_)
    --> x : Space
    --> ⊢ -1e-3 * ∑ k, (f x * f x * (u x - 2 * ((x.ofLp k - P.ofLp k) * u x) ^ 2) + (f x * dv (eb k) f x + f x * dv (eb k) f x) * ((x.ofLp k - P.ofLp k) * u x)) ≤ 4e-3 * ((∑ k, dv (eb k) f x ^ 2) / 2) + f x * f x * (max ‖x - P‖ 2e-3)⁻¹ - f x * f x * (‖x - P‖ * u x)
    dsimp only
    have r : ‖x-P‖ ≤ 0.0005+(max ‖x-P‖ 0.002)⁻¹*(‖x-P‖^2+e) := by
      rw [← sub_le_iff_le_add',le_inv_mul_iff₀ (by positivity)]
      --> ⊢ max ‖x - P‖ 2e-3 * (‖x - P‖ - 5e-4) ≤ ‖x - P‖ ^ 2 + e
      rcases max_cases ‖x-P‖ 0.002 with h | h <;> rw [h.1] <;> nlinarith [sq_nonneg (‖x-P‖-0.001)]
    have p2 := h2 x; have q1 := h1 x
    --> p2 : 0 < u x;  q1 : u x * (‖x - P‖ ^ 2 + e) = 1
    replace r : f x^2*u x*_ ≤ f x^2*u x*_ := mul_le_mul_of_nonneg_left r (by positivity)
    --> r : f x ^ 2 * u x * ‖x - P‖ ≤ f x ^ 2 * u x * (5e-4 + (max ‖x - P‖ 2e-3)⁻¹ * (‖x - P‖ ^ 2 + e))
    have t : 0 ≤ ∑ k, (dv (eb k) f x+f x*(x k-P k)*u x/2)^2+f x^2*u x^2*e*(5/4) := by positivity
    simp only [Fin.sum_univ_three,ns,PiLp.sub_apply] at t q1 r ⊢
    --> t : 0 ≤ (dv (eb 0) f x + f x * (x.ofLp 0 - P.ofLp 0) * u x / 2) ^ 2 + (dv (eb 1) f x + f x * (x.ofLp 1 - P.ofLp 1) * u x / 2) ^ 2 + (dv (eb 2) f x + f x * (x.ofLp 2 - P.ofLp 2) * u x / 2) ^ 2 + f x ^ 2 * u x ^ 2 * e * (5 / 4)
    --> q1 : u x * ((x.ofLp 0 - P.ofLp 0) ^ 2 + (x.ofLp 1 - P.ofLp 1) ^ 2 + (x.ofLp 2 - P.ofLp 2) ^ 2 + e) = 1
    --> r : f x ^ 2 * u x * ‖x - P‖ ≤ f x ^ 2 * u x * (5e-4 + (max ‖x - P‖ 2e-3)⁻¹ * ((x.ofLp 0 - P.ofLp 0) ^ 2 + (x.ofLp 1 - P.ofLp 1) ^ 2 + (x.ofLp 2 - P.ofLp 2) ^ 2 + e))
    --> ⊢ (long)
    linear_combination r+0.002*t+f x^2*((max ‖x-P‖ 0.002)⁻¹+0.0025*u x)*q1
  refine le_of_tendsto' (x := Filter.atTop) ?_ fun n : ℕ => A (1/(n+1)) (by positivity)
  --> ⊢ Filter.Tendsto (fun n => ∫ (x : Space), f x * f x * (‖x - P‖ * (‖x - P‖ ^ 2 + 1 / (↑n + 1))⁻¹)) Filter.atTop (nhds (Wk (fun x => ‖x - P‖⁻¹) f f))
  have m := d.c.measurable
  --> m : Measurable f
  refine tendsto_integral_of_dominated_convergence _ (fun n => Measurable.aestronglyMeasurable (by fun_prop)) ((d.mul d.pol).ik (Ker.inv.shift P)) (fun n => (ae1 P).mono fun x h => ?_) ((ae1 P).mono fun x h => ?_)
  --> n : ℕ;  x : Space;  h : 0 < ‖x - P‖
  --> ⊢ ‖f x * f x * (‖x - P‖ * (‖x - P‖ ^ 2 + 1 / (↑n + 1))⁻¹)‖ ≤ f x * f x * ‖x - P‖⁻¹
  · simp only [← sq]; rw [Real.norm_of_nonneg (by positivity),show ‖x-P‖⁻¹ = ‖x-P‖*(‖x-P‖^2+0)⁻¹ by simp; field_simp]; gcongr; /-> ⊢ 0 ≤ 1 / (↑n + 1) -/ positivity
  --> x : Space;  h : 0 < ‖x - P‖
  --> ⊢ Filter.Tendsto (fun n => …) Filter.atTop (nhds (f x * f x * (fun x => ‖x - P‖⁻¹) x))
  · dsimp only; rw [show ‖x-P‖⁻¹ = ‖x-P‖*(‖x-P‖^2+0)⁻¹ by simp; /-> ⊢ ‖x - P‖⁻¹ = ‖x - P‖ * (‖x - P‖ ^ 2)⁻¹ -/ field_simp]
    --> ⊢ Filter.Tendsto … Filter.atTop (nhds (f x * f x * (‖x - P‖ * (‖x - P‖ ^ 2 + 0)⁻¹)))
    exact (((tendsto_one_div_add_atTop_nhds_zero_nat.const_add _).inv₀ (by positivity)).const_mul _).const_mul _
def kN (z : S2) : ℝ := (2*π)⁻¹*‖z.1-z.2‖⁻¹
lemma KN : Ker kN := (Ker.two (k := (·⁻¹)) Ker.inv).mul _
lemma bN : Bl Dec (Ck kN) := KN.cl fun x y => by simp only [kN,norm_sub_rev]
lemma CkN : Ck kN f g = (∫ z : S2, f z.1*g z.2*‖z.1-z.2‖⁻¹)/(2*π) := by rw [← integral_div]; unfold Ck kN; icg z; /-> z : Space × Space  ⊢ f z.1 * g z.2 * ((2 * π)⁻¹ * ‖z.1 - z.2‖⁻¹) = f z.1 * g z.2 * ‖z.1 - z.2‖⁻¹ / (2 * π) -/ ring
section
open FourierTransform
lemma fgau (d : Dec f) (p : 0 < a) : Integrable (fun ξ => ‖𝓕 (fun x => (f x:ℂ)) ξ‖^2*ex (-a*‖ξ‖^2)) ∧ ∫ ξ, ‖𝓕 (fun x => (f x:ℂ)) ξ‖^2*ex (-a*‖ξ‖^2) = vol a*∫ z : S2, f z.1*f z.2*ex (-π^2*‖z.1-z.2‖^2/a) := by
  let H (ξ : Space) (z : S2) : ℂ := Complex.exp (↑(-2*π*inner ℝ ξ (z.1-z.2))*Complex.I)*↑(ex (-a*‖ξ‖^2)*(f z.1*f z.2))
  have i : Integrable (uncurry H) := ((Dec.gs p).ten (d.ten d)).i.ofReal.bdd_mul (c := 1) (Continuous.aestronglyMeasurable (by fun_prop)) (.of_forall fun _ => (Complex.norm_exp_ofReal_mul_I _).le)
  have e (ξ) : ∫ z, H ξ z = ↑(‖𝓕 (fun x => (f x:ℂ)) ξ‖^2*ex (-a*‖ξ‖^2)) := by
    rw [Complex.ofReal_mul,Complex.ofReal_pow,← Complex.mul_conj',Real.fourier_eq',← integral_conj,← integral_prod_mul,← integral_mul_const]; icg z
    --> z : S2
    --> ⊢ H ξ z = Complex.exp (↑(-2 * π * inner ℝ z.1 ξ) * Complex.I) • ↑(f z.1) * (starRingEnd ℂ) (Complex.exp (↑(-2 * π * inner ℝ z.2 ξ) * Complex.I) • ↑(f z.2)) * ↑(ex (-a * ‖ξ‖ ^ 2))
    simp only [H,smul_eq_mul,map_mul,← Complex.exp_conj,Complex.conj_ofReal,Complex.conj_I]
    --> ⊢ Complex.exp (↑(-2 * π * inner ℝ ξ (z.1 - z.2)) * Complex.I) * ↑(ex (-a * ‖ξ‖ ^ 2) * (f z.1 * f z.2)) = … * ↑(f z.1) * (Complex.exp (↑(-2 * π * inner ℝ z.2 ξ) * -Complex.I) * ↑(f z.2)) * ↑(ex (-a * ‖ξ‖ ^ 2))
    rw [mul_mul_mul_comm,← Complex.exp_add,mul_assoc (Complex.exp _)]; congr 1
    --> ⊢ … = Complex.exp (↑(-2 * π * inner ℝ z.1 ξ) * Complex.I + ↑(-2 * π * inner ℝ z.2 ξ) * -Complex.I)
    · congr 1; simp only [inner_sub_right,real_inner_comm ξ]; push_cast; /-> ⊢ -2 * ↑π * (↑(inner ℝ ξ z.1) - ↑(inner ℝ ξ z.2)) * Complex.I = -2 * ↑π * ↑(inner ℝ ξ z.1) * Complex.I + -2 * ↑π * ↑(inner ℝ ξ z.2) * -Complex.I -/ ring
    --> ⊢ ↑(ex (-a * ‖ξ‖ ^ 2) * (f z.1 * f z.2)) = ↑(f z.1) * ↑(f z.2) * ↑(ex (-a * ‖ξ‖ ^ 2))
    · push_cast; /-> ⊢ Complex.exp (-↑a * ↑‖ξ‖ ^ 2) * (↑(f z.1) * ↑(f z.2)) = ↑(f z.1) * ↑(f z.2) * Complex.exp (-↑a * ↑‖ξ‖ ^ 2) -/ ring
  constructor
  --> ⊢ Integrable (fun ξ => ‖𝓕 (fun x => ↑(f x)) ξ‖ ^ 2 * ex (-a * ‖ξ‖ ^ 2)) volume
  · exact i.integral_prod_left.re.congr (.of_forall fun ξ => congrArg Complex.re (e ξ))
  --> ⊢ ∫ (ξ : Space), ‖𝓕 (fun x => ↑(f x)) ξ‖ ^ 2 * ex (-a * ‖ξ‖ ^ 2) = vol a * ∫ (z : S2), f z.1 * f z.2 * ex (-π ^ 2 * ‖z.1 - z.2‖ ^ 2 / a)
  apply Complex.ofReal_injective; rw [← integral_const_mul,← integral_complex_ofReal,← integral_complex_ofReal]; simp only [← e]
  --> ⊢ ∫ (x : Space) (z : S2), H x z = ∫ (x : S2), ↑(vol a * (f x.1 * f x.2 * ex (-π ^ 2 * ‖x.1 - x.2‖ ^ 2 / a)))
  rw [integral_integral_swap i]; icg z
  --> z : S2  ⊢ ∫ (x : Space), H x z = ↑(vol a * (f z.1 * f z.2 * ex (-π ^ 2 * ‖z.1 - z.2‖ ^ 2 / a)))
  trans 𝓕 (fun v : Space => Complex.exp (-a*‖v‖^2)) (z.1-z.2)*(f z.1*f z.2)
  --> ⊢ ∫ (x : Space), H x z = 𝓕 (fun v => Complex.exp (-↑a * ↑‖v‖ ^ 2)) (z.1 - z.2) * (↑(f z.1) * ↑(f z.2))
  · rw [Real.fourier_eq',← integral_mul_const]; icg x; simp only [H,smul_eq_mul]; push_cast; /-> x : Space  ⊢ Complex.exp (-2 * ↑π * ↑(inner ℝ x (z.1 - z.2)) * Complex.I) * (Complex.exp (-↑a * ↑‖x‖ ^ 2) * (↑(f z.1) * ↑(f z.2))) = Complex.exp (-2 * ↑π * ↑(inner ℝ x (z.1 - z.2)) * Complex.I) * Complex.exp (-↑a * ↑‖x‖ ^ 2) * (↑(f z.1) * ↑(f z.2)) -/ ring
  --> ⊢ 𝓕 (fun v => Complex.exp (-↑a * ↑‖v‖ ^ 2)) (z.1 - z.2) * (↑(f z.1) * ↑(f z.2)) = …
  rw [fourier_gaussian_innerProductSpace (by simpa),← r32 p,Complex.ofReal_mul,Complex.ofReal_cpow (by positivity)]; simp; /-> ⊢ (↑π / ↑a) ^ (3 / 2) * Complex.exp (-(↑π ^ 2 * ↑‖z.1 - z.2‖ ^ 2) / ↑a) * (↑(f z.1) * ↑(f z.2)) = (↑π / ↑a) ^ (3 / 2) * (↑(f z.1) * ↑(f z.2) * Complex.exp (-(↑π ^ 2 * ↑‖z.1 - z.2‖ ^ 2) / ↑a)) -/ ring
lemma fcou (d : Dec f) : Integrable (fun ξ => ‖𝓕 (fun x => (f x:ℂ)) ξ‖^2/(2*π^2*‖ξ‖^2)) ∧ ∫ ξ, ‖𝓕 (fun x => (f x:ℂ)) ξ‖^2/(2*π^2*‖ξ‖^2) = Ck kN f f := by
  have g := @fgau f
  --> g : ∀ {a : ℝ}, Dec f → 0 < a → Integrable (fun ξ => ‖𝓕 (fun x => ↑(f x)) ξ‖ ^ 2 * ex (-a * ‖ξ‖ ^ 2)) volume ∧ ∫ (ξ : Space), ‖𝓕 (fun x => ↑(f x)) ξ‖ ^ 2 * ex (-a * ‖ξ‖ ^ 2) = vol a * ∫ (z : S2), f z.1 * f z.2 * ex (-π ^ 2 * ‖z.1 - z.2‖ ^ 2 / a)
  have c : Continuous (𝓕 fun x => (f x:ℂ)) := VectorFourier.fourierIntegral_continuous Real.continuous_fourierChar continuous_inner d.i.ofReal
  generalize (𝓕 fun x => (f x:ℂ)) = F at *
  --> F : Space → ℂ
  --> g : ∀ {a : ℝ}, Dec f → 0 < a → Integrable (fun ξ => ‖F ξ‖ ^ 2 * ex (-a * ‖ξ‖ ^ 2)) volume ∧ ∫ (ξ : Space), ‖F ξ‖ ^ 2 * ex (-a * ‖ξ‖ ^ 2) = …
  --> c : Continuous F
  --> ⊢ Integrable (fun ξ => ‖F ξ‖ ^ 2 / (2 * π ^ 2 * ‖ξ‖ ^ 2)) volume ∧ ∫ (ξ : Space), ‖F ξ‖ ^ 2 / (2 * π ^ 2 * ‖ξ‖ ^ 2) = Ck kN f f
  let H (s : ℝ) (ξ : Space) := (s^3)⁻¹*(‖F ξ‖^2*ex (-(π^2/s^2)*‖ξ‖^2))
  have L := lap (d.ten d).c.measurable (by fun_prop) ae2 ((d.ten d).ik (Ker.two (k := (·⁻¹)) Ker.inv))
  --> L : IntegrableOn (fun s => ∫ (x : Space × Space), f x.1 * f x.2 * ex (-s ^ 2 * ‖x.1 - x.2‖ ^ 2)) (Set.Ioi 0) volume ∧ ∫ (s : ℝ) in Set.Ioi 0, ∫ (x : Space × Space), f x.1 * f x.2 * ex (-s ^ 2 * ‖x.1 - x.2‖ ^ 2) = √π / 2 * ∫ (x : Space × Space), f x.1 * f x.2 * ‖x.1 - x.2‖⁻¹
  have p : ∀ᵐ s : ℝ ∂volume.restrict (Set.Ioi 0), 0 < s := ae_restrict_mem measurableSet_Ioi
  have e (s : ℝ) (h : 0 < s) : ∫ ξ, H s ξ = (π*√π)⁻¹*∫ z : S2, f z.1*f z.2*ex (-s^2*‖z.1-z.2‖^2) := by
    rw [integral_const_mul,(g d (by positivity)).2,← mul_assoc]; congr 1
    --> ⊢ (s ^ 3)⁻¹ * vol (π ^ 2 / s ^ 2) = (π * √π)⁻¹
    · rw [vol,show π/(π^2/s^2) = s^2/π by field_simp,Real.sqrt_div (by positivity),Real.sqrt_sq h.le]; /-> ⊢ (s ^ 3)⁻¹ * (s ^ 2 / π * (s / √π)) = (π * √π)⁻¹ -/ field_simp
    --> ⊢ ∫ (z : S2), f z.1 * f z.2 * ex (-π ^ 2 * ‖z.1 - z.2‖ ^ 2 / (π ^ 2 / s ^ 2)) = …
    icg z; congr 2; /-> z : S2  ⊢ -π ^ 2 * ‖z.1 - z.2‖ ^ 2 / (π ^ 2 / s ^ 2) = -s ^ 2 * ‖z.1 - z.2‖ ^ 2 -/ field_simp
  have i : Integrable (uncurry H) ((volume.restrict (Set.Ioi 0)).prod volume) := by
    refine (integrable_prod_iff (Measurable.aestronglyMeasurable (by simp only [H]; fun_prop))).2 ⟨p.mono fun s h => (g (a := π^2/s^2) d (by positivity)).1.const_mul (s^3)⁻¹,(L.1.const_mul (π*√π)⁻¹).congr (p.mono fun s h => (e s h).symm.trans ?_)⟩
    --> s : ℝ;  h : 0 < s  ⊢ ∫ (ξ : Space), H s ξ = (fun x => ∫ (y : Space), ‖uncurry H (x, y)‖) s
    icg x; /-> x : Space  ⊢ H s x = ‖uncurry H (s, x)‖ -/ exact (Real.norm_of_nonneg (by simp only [H]; positivity)).symm
  have q : ∀ᵐ ξ : Space, ∫ s in Set.Ioi 0, H s ξ = ‖F ξ‖^2/(2*π^2*‖ξ‖^2) := (ae1 0).mono fun ξ h => by
    --> ξ : Space;  h : 0 < ‖ξ - 0‖  ⊢ ∫ (s : ℝ) in Set.Ioi 0, H s ξ = ‖F ξ‖ ^ 2 / (2 * π ^ 2 * ‖ξ‖ ^ 2)
    rw [sub_zero] at h
    --> h : 0 < ‖ξ‖
    have := integral_comp_rpow_Ioi (fun t => ex (-(π^2*‖ξ‖^2)*t)) (p := -2) (by simp)
    --> this : ∫ (x : ℝ) in Set.Ioi 0, (|(-2)| * x ^ (-2 - 1)) • ex (-(π ^ 2 * ‖ξ‖ ^ 2) * x ^ (-2)) = ∫ (y : ℝ) in Set.Ioi 0, ex (-(π ^ 2 * ‖ξ‖ ^ 2) * y)
    rw [integral_exp_mul_Ioi (neg_neg_of_pos (by positivity))] at this
    --> this : … = -ex (-(π ^ 2 * ‖ξ‖ ^ 2) * 0) / -(π ^ 2 * ‖ξ‖ ^ 2)
    refine Eq.trans ?_ (congr(‖F ξ‖^2/2*$this).trans (by simp; /-> ⊢ ‖F ξ‖ ^ 2 / 2 * ((‖ξ‖ ^ 2)⁻¹ * (π ^ 2)⁻¹) = ‖F ξ‖ ^ 2 / (2 * π ^ 2 * ‖ξ‖ ^ 2) -/ field_simp))
    --> ⊢ ∫ (s : ℝ) in Set.Ioi 0, H s ξ = ‖F ξ‖ ^ 2 / 2 * ∫ (x : ℝ) in Set.Ioi 0, (|(-2)| * x ^ (-2 - 1)) • ex (-(π ^ 2 * ‖ξ‖ ^ 2) * x ^ (-2))
    rw [← integral_const_mul]; icg s; norm_num [H,zpow_ofNat]; /-> s : ℝ  ⊢ (s ^ 3)⁻¹ * (‖F ξ‖ ^ 2 * ex (-(π ^ 2 / s ^ 2 * ‖ξ‖ ^ 2))) = ‖F ξ‖ ^ 2 / 2 * (2 * (s ^ 3)⁻¹ * ex (-(π ^ 2 * ‖ξ‖ ^ 2 * (s ^ 2)⁻¹))) -/ ring_nf
  refine ⟨i.integral_prod_right.congr q,?_⟩
  --> ⊢ ∫ (ξ : Space), ‖F ξ‖ ^ 2 / (2 * π ^ 2 * ‖ξ‖ ^ 2) = Ck kN f f
  rw [← integral_congr_ae q,← integral_integral_swap i,integral_congr_ae (p.mono e),integral_const_mul,L.2,CkN]; /-> ⊢ (π * √π)⁻¹ * (√π / 2 * ∫ (x : Space × Space), f x.1 * f x.2 * ‖x.1 - x.2‖⁻¹) = (∫ (z : S2), f z.1 * f z.2 * ‖z.1 - z.2‖⁻¹) / (2 * π) -/ field_simp
lemma newt0 (d : Dec f) (c : Ci w) (s : HasCompactSupport w) : 0 ≤ TT w w+2*S f w+Ck kN f f := by
  let W : SchwartzMap Space ℂ := (s.comp_left Complex.ofReal_zero).toSchwartzMap (Complex.ofRealCLM.contDiff.comp c)
  let V : SchwartzMap Space ℂ := 𝓕 W
  have t (k) : Integrable (fun ξ : Space => 4*π^2*ξ k^2*‖V ξ‖^2) ∧ S (dv (eb k) w) (dv (eb k) w) = ∫ ξ : Space, 4*π^2*ξ k^2*‖V ξ‖^2 := by
    have this (ξ : Space) : 4*π^2*ξ k^2*‖V ξ‖^2 = ‖𝓕 (LineDeriv.lineDerivOp (eb k) W) ξ‖^2 := by
      have : (inner ℝ · (eb k)).HasTemperateGrowth := by fun_prop
      rw [SchwartzMap.fourier_lineDerivOp_eq]; simp [SchwartzMap.smulLeftCLM_apply_apply this]; simp [V,eb,EuclideanSpace.inner_single_right,mul_pow]; /-> ⊢ 4 * π ^ 2 * ξ.ofLp k ^ 2 * ‖(𝓕 W) ξ‖ ^ 2 = 2 ^ 2 * π ^ 2 * (ξ.ofLp k ^ 2 * ‖(𝓕 W) ξ‖ ^ 2) -/ ring
    simp only [this]; refine ⟨(SchwartzMap.memLp _ (2:ℕ) (volume : Measure Space)).integrable_norm_pow (by simp),?_⟩
    --> ⊢ S (dv (eb k) w) (dv (eb k) w) = ∫ (ξ : Space), ‖(𝓕 (LineDeriv.lineDerivOp (eb k) W)) ξ‖ ^ 2
    rw [SchwartzMap.integral_norm_sq_fourier,S]; icg x
    --> x : Space  ⊢ dv (eb k) w x * dv (eb k) w x = ‖(LineDeriv.lineDerivOp (eb k) W) x‖ ^ 2
    rw [SchwartzMap.lineDerivOp_apply_eq_fderiv,show fderiv ℝ W x = _ from (Complex.ofRealCLM.hasFDerivAt.comp x (cid c x).hasFDerivAt).fderiv]; /-> ⊢ dv (eb k) w x * dv (eb k) w x = ‖(Complex.ofRealCLM ∘SL fderiv ℝ w x) (eb k)‖ ^ 2 -/ simp [dv,sq]
  have e := VectorFourier.integral_sesq_fourierIntegral_eq_neg_flip (innerSL ℂ) (L := innerₗ Space) Real.continuous_fourierChar continuous_inner (d.i.ofReal (𝕜 := ℂ)) (V.integrable (μ := volume))
  --> e : ∫ (ξ : Space), ((innerSL ℂ) (VectorFourier.fourierIntegral 𝐞 volume (innerₗ Space) (fun x => ↑(f x)) ξ)) (V ξ) ∂volume = ∫ (x : Space), ((innerSL ℂ) ↑(f x)) (VectorFourier.fourierIntegral 𝐞 volume (-(innerₗ Space).flip) (⇑V) x) ∂volume
  replace e : ∫ ξ, inner ℂ (𝓕 (fun x => (f x:ℂ)) ξ) (V ξ) = ∫ x, inner ℂ (f x:ℂ) (𝓕⁻ V x) := by rw [SchwartzMap.fourierInv_coe]; rw [flip_innerₗ] at e; /-> e : … = ∫ (x : Space), ((innerSL ℂ) ↑(f x)) (VectorFourier.fourierIntegral 𝐞 volume (-innerₗ Space) (⇑V) x) ∂volume  ⊢ ∫ (ξ : Space), inner ℂ (𝓕 (fun x => ↑(f x)) ξ) (V ξ) = ∫ (x : Space), inner ℂ (↑(f x)) (𝓕⁻ (⇑V) x) -/ exact e
  replace e := e.trans (c := (S f w:ℂ)) (by rw [S,← integral_complex_ofReal]; icg x; /-> x : Space  ⊢ inner ℂ (↑(f x)) ((𝓕⁻ V) x) = ↑(f x * w x) -/ simp [V,show W x = w x from rfl,mul_comm])
  --> e : ∫ (ξ : Space), inner ℂ (𝓕 (fun x => ↑(f x)) ξ) (V ξ) = ↑(S f w)
  have i := (integrable_finset_sum univ fun k _ => (t k).1).div_const 2
  --> i : Integrable (fun x => (∑ i, 4 * π ^ 2 * x.ofLp i ^ 2 * ‖V x‖ ^ 2) / 2) volume
  have : ‖(S f w:ℂ)‖ ≤ (TT w w+Ck kN f f)/2 := by
    simp only [TT,(t _).2]
    --> ⊢ ‖↑(S f w)‖ ≤ ((∑ x, ∫ (ξ : Space), 4 * π ^ 2 * ξ.ofLp x ^ 2 * ‖V ξ‖ ^ 2) / 2 + Ck kN f f) / 2
    rw [← e,← (fcou d).2,← integral_finset_sum _ fun k _ => (t k).1,← integral_div,← integral_add i (fcou d).1,← integral_div]
    --> ⊢ ‖∫ (ξ : Space), inner ℂ (𝓕 (fun x => ↑(f x)) ξ) (V ξ)‖ ≤ ∫ (a : Space), ((∑ i, 4 * π ^ 2 * a.ofLp i ^ 2 * ‖V a‖ ^ 2) / 2 + ‖𝓕 (fun x => ↑(f x)) a‖ ^ 2 / (2 * π ^ 2 * ‖a‖ ^ 2)) / 2
    refine norm_integral_le_of_norm_le ((i.fun_add (fcou d).1).div_const 2) ((ae1 0).mono fun ξ h => (norm_inner_le_norm _ _).trans ?_)
    --> ξ : Space;  h : 0 < ‖ξ - 0‖
    --> ⊢ ‖𝓕 (fun x => ↑(f x)) ξ‖ * ‖V ξ‖ ≤ ((∑ i, 4 * π ^ 2 * ξ.ofLp i ^ 2 * ‖V ξ‖ ^ 2) / 2 + ‖𝓕 (fun x => ↑(f x)) ξ‖ ^ 2 / (2 * π ^ 2 * ‖ξ‖ ^ 2)) / 2
    rw [sub_zero] at h; rw [← sum_mul,← mul_sum,Fin.sum_univ_three,← ns]
    --> h : 0 < ‖ξ‖  ⊢ ‖𝓕 (fun x => ↑(f x)) ξ‖ * ‖V ξ‖ ≤ (4 * π ^ 2 * ‖ξ‖ ^ 2 * ‖V ξ‖ ^ 2 / 2 + …) / 2
    generalize ‖𝓕 (fun x => (f x:ℂ)) ξ‖ = u
    --> u : ℝ  ⊢ u * ‖V ξ‖ ≤ (4 * π ^ 2 * ‖ξ‖ ^ 2 * ‖V ξ‖ ^ 2 / 2 + u ^ 2 / (2 * π ^ 2 * ‖ξ‖ ^ 2)) / 2
    field_simp; /-> ⊢ u * ‖V ξ‖ * π ^ 2 * ‖ξ‖ ^ 2 * 2 ^ 2 ≤ ‖V ξ‖ ^ 2 * 4 * π ^ 4 * ‖ξ‖ ^ 4 + u ^ 2 -/ nlinarith [sq_nonneg (u-2*π^2*‖ξ‖^2*‖V ξ‖)]
  rw [Complex.norm_real,Real.norm_eq_abs] at this; /-> this : |S f w| ≤ (TT w w + Ck kN f f) / 2 -/ linarith [neg_abs_le (S f w)]
end
lemma newt (d : Dec f) (s : Sm w) : 0 ≤ TT w w+2*S f w+Ck kN f f := by
  obtain ⟨g,a,b,c⟩ := bump (E := Space)
  --> g : Space → ℝ;  a : Ci g;  b : HasCompactSupport g;  c : g 0 = 1
  have := lim0 ((((continuous_finset_sum univ fun k _ => cut1 a b s.c s.d (s.v k)).div_const 2).fun_add ((cut0 (.cs a.continuous b) (d.mul s.d.pol).i).const_mul 2)).add_const (Ck kN f f)) fun t n => by
    --> t : ℝ;  n : t ≠ 0
    --> ⊢ 0 ≤ ((∑ i, ∫ (x : Space), dv (eb i) (fun x => g (t • x) * w x) x ^ 2) / 2 + 2 * ∫ (x : Space), g (t • x) * (f x * w x)) + Ck kN f f
    simpa only [TT,S,sq,mul_left_comm] using newt0 (w := fun x => g (t•x)*w x) d ((a.comp (contDiff_const_smul t)).mul s.c) (b.comp_smul n).mul_right
  --> this : 0 ≤ ((∑ i, ∫ (x : Space), dv (eb i) (fun x => g (0 • x) * w x) x ^ 2) / 2 + 2 * ∫ (x : Space), g (0 • x) * (f x * w x)) + Ck kN f f
  simpa [c,TT,S,sq] using this
lemma newt2 (d : Dec f) (s : Sm w) (u : Sm g) (t : ℝ) : 0 ≤ t^2*TT w w+2*t*(S f w+TT g w)+Ck kN f f+2*S f g+TT g g := by
  have := newt d (bT.p t u s)
  --> this : 0 ≤ ((TT (fun x => g x + t * w x) fun x => g x + t * w x) + 2 * S f fun x => g x + t * w x) + Ck kN f f
  rw [bT.sq t u s,bS.ar t u.d s.d d] at this; /-> this : 0 ≤ TT g g + 2 * t * TT g w + t ^ 2 * TT w w + 2 * (S f g + t * S f w) + Ck kN f f -/ linarith
end
section
open Numerics
lemma nf0_e (x) : nf0 x = F0 x := by
  simp only [nf0]; split_ifs with h
  --> h : x < 1e-4  ⊢ boys 0 x = F0 x
  · simp [boys,F0]
  --> h : ¬x < 1e-4  ⊢ hsp * erf √x / √x = F0 x
  have p : 0 < x := by linarith
  have := intervalIntegral.integral_comp_mul_left (a := 0) (b := 1) (fun t => ex (-t^2)) (Real.sqrt_pos.2 p).ne'
  --> this : ∫ (x_1 : ℝ) in 0..1, ex (-(√x * x_1) ^ 2) = (√x)⁻¹ • ∫ (x : ℝ) in √x * 0..√x * 1, ex (-x ^ 2)
  simp only [mul_pow,Real.sq_sqrt p.le,mul_zero,mul_one] at this
  --> this : ∫ (x_1 : ℝ) in 0..1, ex (-(x * x_1 ^ 2)) = (√x)⁻¹ • ∫ (x : ℝ) in 0..√x, ex (-x ^ 2)
  simp only [F0,neg_mul,this,hsp,Numerics.erf,smul_eq_mul]; /-> ⊢ √π / 2 * (2 / √π * ∫ (t : ℝ) in 0..√x, ex (-t ^ 2)) / √x = (√x)⁻¹ * ∫ (t : ℝ) in 0..√x, ex (-t ^ 2) -/ field_simp
lemma p0 : Pot (·⁻¹) j0 := by convert pot0; /-> x✝¹ x✝ : ℝ  ⊢ j0 x✝¹ x✝ = 2 * π / x✝¹ * F0 (x✝¹ * x✝) -/ simp only [j0,nf0_e,npi]
lemma p1 : Pot (fun r => r) j1 := by convert pot1; /-> x✝¹ x✝ : ℝ  ⊢ j1 x✝¹ x✝ = 2 * π / x✝¹ / x✝¹ * ((x✝¹ * x✝ + 0.5) * F0 (x✝¹ * x✝) + ex (-(x✝¹ * x✝)) / 2) -/ simp only [j1,nf0_e,npi]
lemma S_G {a b : ℝ} (p : 0 < a) (q : 0 < b) (P Q) : S (G a P) (G b Q) = nov a b (dd P Q) := GGi (add_pos p q) P Q
lemma N_G {a b : ℝ} (p : 0 < a) (q : 0 < b) (P Q) : Ck kN (G a P) (G b Q) = ngam a b (dd P Q) := by rw [CkN,p0.two0 p q]; /-> ⊢ vol (a + b) * j0 (a * b / (a + b)) (dd P Q) / (2 * π) = ngam a b (dd P Q) -/ rfl
lemma Pot.w (h : Pot k J) {a b : ℝ} (p : 0 < a) (q : 0 < b) (P Q R) : Wk (fun x => k ‖x-pt R‖) (G a P) (G b Q) = kk a P b Q*J (a+b) (dd (md a P b Q) R) := by
  rw [Wk,GGk (add_pos p q),h.e (add_pos p q)]
lemma Pot.cl (h : Pot k J) : Bl Dec (Ck fun z : S2 => k ‖z.1-z.2‖) := h.K.two.cl fun x y => by simp only [norm_sub_rev]
def Vn (x : Space) : ℝ := ∑ c ∈ range 4, nz c*‖x-pt (rn c)‖⁻¹
lemma KV : Ker Vn := by
  have h (c) := (Ker.inv.shift (pt (rn c))).mul (nz c)
  --> h : ∀ (c : ℕ), Ker fun x => nz c * ‖x - pt (rn c)‖⁻¹
  unfold Vn; /-> ⊢ Ker fun x => ∑ c ∈ range 4, nz c * ‖x - pt (rn c)‖⁻¹ -/ simpa [sum_range_succ] using (((h 0).add (h 1)).add (h 2)).add (h 3)
lemma V_s {f g} (p : Dec f) (q : Dec g) : Wk Vn f g = ∑ c ∈ range 4, nz c*Wk (fun x => ‖x-pt (rn c)‖⁻¹) f g := by
  unfold Wk; rw [← isum fun c => (p.mul q.pol).ik (Ker.inv.shift _)]; icg x; simp only [Vn,mul_sum]; /-> x : Space  ⊢ ∑ i ∈ range 4, f x * g x * (nz i * ‖x - pt (rn i)‖⁻¹) = ∑ i ∈ range 4, nz i * (f x * g x * ‖x - pt (rn i)‖⁻¹) -/ scr
lemma V_G {a b : ℝ} (p : 0 < a) (q : 0 < b) (P Q) : Wk Vn (G a P) (G b Q) = ∑ c ∈ range 4, nz c*(kk a P b Q*j0 (a+b) (dd (md a P b Q) (rn c))) := by
  simp only [V_s (Gd p P) (Gd q Q),p0.w p q]
lemma nzp (c) : 0 ≤ nz c := by unfold nz; /-> ⊢ 0 ≤ if c = 0 then 5 else if c = 1 then 4 else 1 -/ split_ifs <;> norm_num
lemma gsch {f : ℕ → Space → ℝ} (d : ∀ i, Dec (f i)) (M) (A K : Mt) (a : ∀ i j, S (f i) (f j) = A i j)
    (k : ∀ i m, K i m = (dl m i-∑ j ∈ range i, mt M K A j i*K j m)/√(A i i-∑ j ∈ range i, mt M K A j i^2))
    (p : ∀ i < M, 0 < A i i-∑ j ∈ range i, mt M K A j i^2) : ∀ i < M, ∀ j < M, S (lc M f (K i)) (lc M f (K j)) = dl i j := by
  let v (i) := lc M f (K i)
  have D (i) : Dec (v i) := .lc d _ _
  have e (i j) : S (f i) (v j) = mt M K A j i := by simp only [v,bS.r d (d i),a]; /-> ⊢ (dot M (K j) fun i_1 => A i i_1) = mt M K A j i -/ rfl
  suffices h : ∀ n ≤ M, ∀ i < n, ∀ j < n, S (v i) (v j) = dl i j from h M le_rfl
  intro n; induction n with
  --> ⊢ 0 ≤ M → ∀ i < 0, ∀ j < 0, S (v i) (v j) = dl i j
  | zero => simp
  | succ n ih =>
    --> n : ℕ;  ih : n ≤ M → ∀ i < n, ∀ j < n, S (v i) (v j) = dl i j
    --> ⊢ n + 1 ≤ M → ∀ i < n + 1, ∀ j < n + 1, S (v i) (v j) = dl i j
    intro l; replace ih := ih (by omega); replace p := p n l
    --> l : n + 1 ≤ M;  ih : ∀ i < n, ∀ j < n, S (v i) (v j) = dl i j
    --> p : 0 < A n n - ∑ j ∈ range n, mt M K A j n ^ 2
    have r (g) (q : Dec g) : S (v n) g = (S (f n) g-∑ j ∈ range n, mt M K A j n*S (v j) g)/√(A n n-∑ j ∈ range n, mt M K A j n^2) := by
      simp only [v,bS.l d q,dot,k n,div_mul_eq_mul_div,← sum_div,sub_mul,sum_sub_distrib,sum_mul,mul_sum,mul_assoc]
      --> ⊢ (∑ x ∈ range M, dl x n * S (f x) g - ∑ x ∈ range M, ∑ x_1 ∈ range n, mt M K A x_1 n * (K x_1 x * S (f x) g)) / … = (S (f n) g - ∑ x ∈ range n, ∑ i ∈ range M, mt M K A x n * (K x i * S (f i) g)) / √(A n n - ∑ j ∈ range n, mt M K A j n ^ 2)
      rw [sum_comm]; /-> ⊢ (∑ x ∈ range M, dl x n * S (f x) g - ∑ y ∈ range n, ∑ x ∈ range M, mt M K A y n * (K y x * S (f x) g)) / … = … -/ simp [dl,show n < M from l]
    have o (j) (h : j < n) : S (v n) (v j) = 0 := by
      rw [r _ (D j),e,sum_congr rfl fun i m => by rw [ih i (mem_range.1 m) j h],sdl h]; /-> ⊢ (mt M K A j n - mt M K A j n) / √(A n n - ∑ j ∈ range n, mt M K A j n ^ 2) = 0 -/ simp
    have u : S (v n) (v n) = 1 := by
      rw [r _ (D n),sum_eq_zero fun j m => by rw [bS.s,o j (mem_range.1 m),mul_zero],bS.s,r _ (d n)]
      --> ⊢ ((S (f n) (f n) - ∑ j ∈ range n, mt M K A j n * S (v j) (f n)) / √(A n n - ∑ j ∈ range n, mt M K A j n ^ 2) - 0) / √(A n n - ∑ j ∈ range n, mt M K A j n ^ 2) = 1
      simp only [bS.s (v _),e,a,← sq,sub_zero,div_div,Real.sq_sqrt p.le,div_self p.ne']
    intro i a j b; rw [Nat.lt_succ_iff_lt_or_eq] at a b
    --> i : ℕ;  a : i < n ∨ i = n;  j : ℕ;  b : j < n ∨ j = n
    rcases a with a | a <;> rcases b with b | b
    --> a : i < n;  b : j < n
    · exact ih i a j b
    --> a : i < n;  b : j = n
    · rw [b,bS.s,o i a]; /-> ⊢ 0 = dl i n -/ simp [dl,a.ne]
    --> a : i = n;  b : j < n
    · rw [a,o j b]; /-> ⊢ 0 = dl n j -/ simp [dl,b.ne']
    --> a : i = n;  b : j = n
    · simp [a,b,u,dl]
section
variable (J : ℝ → ℝ → ℝ) (a : Vc) (P C : Mt) (N : ℕ)
def eK : Mt := fun t u =>
  let e0 := fun t => a (ta t)+a (tb t)
  let e1 := fun t => md (a (ta t)) (P (ta t)) (a (tb t)) (P (tb t))
  let e2 := fun t => wt (ta t) (tb t)*kk (a (ta t)) (P (ta t)) (a (tb t)) (P (tb t))
  if ta u ≤ ta t then e2 t*e2 u*(vol (e0 t+e0 u)*J (e0 t*e0 u/(e0 t+e0 u)) (dd (e1 t) (e1 u))) else 0
def e1 (t s l : ℕ) : ℝ := if l ≤ ta t then wt (ta t) l*∑ k ∈ range (l+1), C s k*eK J a P t (tr l k) else 0
def e2 (t r s : ℕ) : ℝ := if s ≤ r then ∑ l ∈ range (ta t+1), (C r l*e1 J a P C t s l+C s l*e1 J a P C t r l) else 0
def e3 (r s i q : ℕ) : ℝ := if s ≤ r then ∑ j ∈ range (i+1), C q j*e2 J a P C (tr i j) r s else 0
def e4 (r s p q : ℕ) : ℝ := if s ≤ r ∧ q ≤ p then ∑ i ∈ range N, (C p i*e3 J a P C r s i q+C q i*e3 J a P C r s i p) else 0
def eR (p q r s : ℕ) : ℝ := e4 J a P C N (max r s) (min r s) (max p q) (min p q)+e4 J a P C N (max p q) (min p q) (max r s) (min r s)
def orbs (p : ℕ) := lc N (fun i => G (a i) (P i)) (C p)
variable {J a P C N}
lemma eri (h : Pot k J) (po : ∀ i, 0 < a i) (T : ∀ i < N, ∀ j < i+1, ta (tr i j) = i ∧ tb (tr i j) = j) (p q r s) :
    Ck (fun z : S2 => k ‖z.1-z.2‖) (fun x => orbs a P C N p x*orbs a P C N q x) (fun x => orbs a P C N r x*orbs a P C N s x) = eR J a P C N p q r s := by
  have d (i j) := Gd (add_pos (po i) (po j)) (md (a i) (P i) (a j) (P j))
  --> d : ∀ (i j : ℕ), Dec (G (a i + a j) (md (a i) (P i) (a j) (P j)))
  let F (p q i) := lc (i+1) (fun j => G (a i+a j) (md (a i) (P i) (a j) (P j))) fun j => wt i j*kk (a i) (P i) (a j) (P j)*(C p i*C q j+C q i*C p j)
  have D (p q i) : Dec (F p q i) := .lc (d i) _ _
  have A (p q) : (fun x => orbs a P C N p x*orbs a P C N q x) = lc N (F (max p q) (min p q)) fun _ => 1 := by
    wlog l : q ≤ p generalizing p q
    --> this : ∀ (p q : ℕ), q ≤ p → (fun x => orbs a P C N p x * orbs a P C N q x) = lc N (F (max p q) (min p q)) fun x => 1
    --> l : ¬q ≤ p
    · rw [max_comm,min_comm,← this q p (by omega)]; /-> ⊢ (fun x => orbs a P C N p x * orbs a P C N q x) = fun x => orbs a P C N q x * orbs a P C N p x -/ simp only [mul_comm]
    --> l : q ≤ p
    ext x; simp only [max_eq_left l,min_eq_right l,orbs,lc,F,one_mul]; rw [sum_mul_sum,stri]; scg i u; scg j v
    --> x : Space;  i : ℕ;  u : i ∈ range N;  j : ℕ;  v : j ∈ range (i + 1)
    --> ⊢ wt i j * (C p i * G (a i) (P i) x * (C q j * G (a j) (P j) x) + C p j * G (a j) (P j) x * (C q i * G (a i) (P i) x)) = wt i j * kk (a i) (P i) (a j) (P j) * (C p i * C q j + C q i * C p j) * G (a i + a j) (md (a i) (P i) (a j) (P j)) x
    linear_combination wt i j*(C p i*C q j+C q i*C p j)*GG (add_pos (po i) (po j)) (P i) (P j) x
  --> A : ∀ (p q : ℕ), (fun x => orbs a P C N p x * orbs a P C N q x) = lc N (F (max p q) (min p q)) fun x => 1
  have B (p q r s) (u : q ≤ p) (v : s ≤ r) : e4 J a P C N r s p q = ∑ i ∈ range N, ∑ l ∈ range (i+1), wt i l*Ck (fun z : S2 => k ‖z.1-z.2‖) (F p q i) (F r s l) := by
    simp only [e4,e3,e2,u,v,and_self,if_true,F,h.cl.gr (d _) (d _),bil]; scg i hi
    --> i : ℕ;  hi : i ∈ range N  ⊢ (long)
    simp only [mul_sum,← sum_add_distrib]; rw [sum_comm (s := range (i+1)) (t := range (i+1))]; scg j hj
    --> j : ℕ;  hj : j ∈ range (i + 1)  ⊢ (long)
    rw [mem_range] at hi hj; have t := T i hi j hj
    --> hi : i < N;  hj : j < i + 1;  t : ta (tr i j) = i ∧ tb (tr i j) = j  ⊢ (long)
    rw [t.1]; scg l hl; rw [mem_range] at hl; have le : l ≤ i := by omega
    --> l : ℕ;  hl : l < i + 1  ⊢ (long)
    simp only [e1,t.1,le,if_true,mul_sum,← sum_add_distrib]; scg m hm
    --> m : ℕ;  hm : m ∈ range (l + 1)  ⊢ (long)
    simp only [eK,t,T l (by omega) m (mem_range.1 hm),le,if_true,Ck,h.two0 (add_pos (po i) (po j)) (add_pos (po l) (po m))]; ring
  rw [A,A,h.cl.gr (D _ _) (D _ _),bil,stri,eR,B _ _ _ _ min_le_max min_le_max,B _ _ _ _ min_le_max min_le_max]
  simp only [← sum_add_distrib]; scg i u; scg j v; rw [h.cl.s (F _ _ j)]; ring
lemma orbS (po : ∀ i, 0 < a i) (p) : Sm (orbs a P C N p) := bT.pl (fun i => .G (po i) _) _ _
lemma orbO (po : ∀ i, 0 < a i) (M) (C0 A K : Mt) (e : cg N (fun i j => nov (a i) (a j) (dd (P i) (P j))) C0 C0 = A) (c : ∀ p, C p = tv M C0 (K p))
    (k : ∀ i m, K i m = (dl m i-∑ j ∈ range i, mt M K A j i*K j m)/√(A i i-∑ j ∈ range i, mt M K A j i^2))
    (p : ∀ i < M, 0 < A i i-∑ j ∈ range i, mt M K A j i^2) : ∀ i < M, ∀ j < M, S (orbs a P C N i) (orbs a P C N j) = dl i j := by
  have d (i) := Gd (po i) (P i)
  --> d : ∀ (i : ℕ), Dec (G (a i) (P i))
  simp only [orbs,c,← lc_lc]; refine gsch (fun i => .lc d _ _) M A K (fun i j => ?_) k p
  --> i j : ℕ  ⊢ S (lc N (fun i => G (a i) (P i)) (C0 i)) (lc N (fun i => G (a i) (P i)) (C0 j)) = A i j
  simp only [← e,cg_eq,bS.gr d d,S_G (po _) (po _)]
end
open Lean in
macro "fact" h:ident n:num : term => do
  let mut t : Term := h
  for _ in [:n.getNat] do t ← `(And.right $t)
  `(And.left $t)
end
section
open Numerics
def gg (m : ℕ) := G (gw m) (gp m)
lemma gwp (m) : 0 < gw m := Real.exp_pos _
lemma gcp (m) : 0 < gc m := Real.exp_pos _
lemma gdp (m) : 0 < gd m := div_pos (gcp m) (gwp m)
def Vc' (x : Space) := ∑ c ∈ range 4, nz c*(max ‖x-pt (rn c)‖ 0.002)⁻¹
def Good (u : ℕ) (X : Pt) : Prop := if u = 0 then Vc' (pt X) ≤ 2.1+lc nH gg gc (pt X) else lc nH gg gd (pt X) ≤ 0.381
lemma ndd (P Q) : √(dd P Q) = ‖pt P-pt Q‖ := by rw [← nd,Real.sqrt_sq (norm_nonneg _)]
lemma cole (P Q : Pt) {k} (h : k < 3) : (P k-Q k)^2 ≤ dd P Q := single_le_sum (f := fun k => (P k-Q k)^2) (fun _ _ => sq_nonneg _) (mem_range.2 h)
lemma coab (P Q : Pt) {k} (h : k < 3) : |P k-Q k| ≤ √(dd P Q) := Real.abs_le_sqrt (cole P Q h)
lemma gfar {X : Pt} {k m} (h : k < 3) (f : X k < glo 1 m k ∨ ghi 1 m k < X k) : gg m (pt X) ≤ ex (-12) := by
  have : √(12/gw m) ≤ |X k-gp m k| := by simp [glo,ghi] at f ⊢; rw [le_abs]; rcases f with f | f; right; linarith; left; /-> f : gp m k + √12 / √(gw m) < X k  ⊢ √12 / √(gw m) ≤ X k - gp m k -/ linarith
  rw [Real.sqrt_le_iff,sq_abs] at this
  --> this : 0 ≤ |X k - gp m k| ∧ 12 / gw m ≤ (X k - gp m k) ^ 2
  have := (div_le_iff₀ (gwp m)).1 (this.2.trans (cole _ _ h))
  --> this : 12 ≤ dd X (gp m) * gw m
  rw [gg,G,nd,Real.exp_le_exp]; /-> ⊢ -gw m * dd X (gp m) ≤ -12 -/ linarith
lemma cs3 {X c : Pt} (h : √(dd X c) ≤ r) (L : Vc) : |∑ k ∈ range 3, (X k-c k)*L k| ≤ r*√(∑ k ∈ range 3, L k^2) := by
  refine (Real.abs_le_sqrt (sum_mul_sq_le_sq_mul_sq _ _ _)).trans ?_
  --> ⊢ √((∑ i ∈ range 3, (X i - c i) ^ 2) * ∑ i ∈ range 3, L i ^ 2) ≤ r * √(∑ k ∈ range 3, L k ^ 2)
  rw [Real.sqrt_mul (by positivity)]; /-> ⊢ √(∑ i ∈ range 3, (X i - c i) ^ 2) * √(∑ i ∈ range 3, L i ^ 2) ≤ r * √(∑ k ∈ range 3, L k ^ 2) -/ exact mul_le_mul_of_nonneg_right h (by positivity)
lemma exle {t w : ℝ} (h : |t| ≤ w) : ex t ≤ t+(ex w-w) := by
  have a : ex t-t ≤ ex |t|-|t| := by
    rcases abs_cases t with e | e <;> rw [e.1]
    have := Real.self_le_sinh_iff.2 (neg_nonneg.2 e.2.le); rw [Real.sinh_eq,neg_neg] at this; linarith
  have b : ex w = ex |t| * ex (w-|t|) := by rw [← Real.exp_add]; simp
  nlinarith [Real.add_one_le_exp (w-|t|),Real.one_le_exp (abs_nonneg t)]
def c3 (x y z : ℝ) : Pt := fun k => if k = 0 then x else if k = 1 then y else z
lemma lcp {c : Vc} (h : ∀ m, 0 < c m) (x) : 0 ≤ lc nH gg c x := sum_nonneg fun m _ => (mul_pos (h m) (Gp _ _ _)).le
def Lk (u w : ℕ) (X : Pt) := ∀ f : Vc, (∀ m, (u = 1 → gg m (pt X) ≤ ex (-12)) → 0 ≤ f m) → ∑ j ∈ range (qn u w), f (lst u w j) ≤ ∑ m ∈ range nH, f m
lemma link (F : Facts) {u w} {X : Pt} (hu : u < 2) (hw : w < 16384) (n : ∀ k < 3, |X k-qc w k| ≤ 0.25) : Lk u w X := by
  intro f h; obtain ⟨-,a,b⟩ := (fact F 5) u hu w hw
  --> f : Vc;  h : ∀ (m : ℕ), (u = 1 → gg m (pt X) ≤ ex (-12)) → 0 ≤ f m
  --> a : ∀ j < qn u w, lst u w j < nH ∧ qpos u w (lst u w j) = j
  --> b : ∀ m < nH, qf u w m = 1 ∨ qpos u w m < qn u w ∧ lst u w (qpos u w m) = m
  --> ⊢ ∑ j ∈ range (qn u w), f (lst u w j) ≤ ∑ m ∈ range nH, f m
  rw [← sum_image (f := f) (g := lst u w) fun i p j q e => by rw [← (a i (mem_range.1 p)).2,e,(a j (mem_range.1 q)).2]]
  --> ⊢ ∑ x ∈ image (lst u w) (range (qn u w)), f x ≤ ∑ m ∈ range nH, f m
  refine sum_le_sum_of_subset_of_nonneg (image_subset_iff.2 fun j p => mem_range.2 (a j (mem_range.1 p)).1) fun m p z => h m ?_
  --> m : ℕ;  p : m ∈ range nH;  z : m ∉ image (lst u w) (range (qn u w))  ⊢ u = 1 → gg m (pt X) ≤ ex (-12)
  rintro rfl
  --> hu : 1 < 2;  h : ∀ (m : ℕ), (1 = 1 → gg m (pt X) ≤ ex (-12)) → 0 ≤ f m
  --> a : ∀ j < qn 1 w, lst 1 w j < nH ∧ qpos 1 w (lst 1 w j) = j
  --> b : ∀ m < nH, qf 1 w m = 1 ∨ qpos 1 w m < qn 1 w ∧ lst 1 w (qpos 1 w m) = m
  --> z : m ∉ image (lst 1 w) (range (qn 1 w))
  have e := (b m (mem_range.1 p)).resolve_right fun e => z (mem_image.2 ⟨_,mem_range.2 e.1,e.2⟩)
  --> e : qf 1 w m = 1
  have q (k) (h : k < 3) (f : qhi w k < glo 1 m k ∨ ghi 1 m k < qlo w k) : gg m (pt X) ≤ ex (-12) := by
    have := abs_le.1 (n k h); simp only [qhi,qlo] at f
    --> f : qc w k + 0.25 < glo 1 m k ∨ ghi 1 m k < qc w k - 0.25
    --> this : -0.25 ≤ X k - qc w k ∧ X k - qc w k ≤ 0.25
    exact gfar h (f.imp (fun _ => by linarith) fun _ => by linarith)
  simp only [qf,ite_eq_left_iff,zero_ne_one,imp_false,not_not] at e
  --> e : (qhi w 1 < glo 1 m 1 ∨ ghi 1 m 1 < qlo w 1) ∨ (qhi w 0 < glo 1 m 0 ∨ ghi 1 m 0 < qlo w 0) ∨ qhi w 2 < glo 1 m 2 ∨ ghi 1 m 2 < qlo w 2
  rcases e with f | f | f <;> exact q _ (by simp) f
lemma cell_ok (F : Facts) {u w x y z r X} (hu : u < 2) (K : Lk u w X) (h : 0 < cell u w x y z r) (n : √(dd X (c3 x y z)) ≤ r) : Good u X := by
  unfold cell at h; extract_lets c cl ch far ds g hi L at h
  --> c cl ch : ℕ → ℝ;  far : ℕ → ℕ;  ds g hi : ℕ → ℝ;  L : ℝ
  --> h : 0 < if u = 0 then max ((∑ m ∈ range (qn u w), if far m = 1 then 0 else gc (lst u w m) * g m * (1 - gw (lst u w m) * r ^ 2)) - L) 0 + 2.1 - ∑ a ∈ range 4, nz a / max (√(∑ k ∈ range 3, (c k - rn a k) ^ 2) - r) 2e-3 else (0.378 - ∑ m ∈ range (qn u w), if far m = 1 then 0 else hi m) - L
  change √(dd X c) ≤ r at n
  let t (m) := 2*gw (lst u w m)*∑ k ∈ range 3, (X k-c k)*(c k-gp (lst u w m) k)
  have e (m) (f : ¬ far m = 1) : gg (lst u w m) (pt X) = g m*ex (-t m-gw (lst u w m)*dd X c) := by
    simp only [g,if_neg f,gg,G,nd,← Real.exp_add,ds,t,dd,s3]; congr 1; ring
  have g0 (m) : 0 ≤ g m := by simp only [g]; /-> ⊢ 0 ≤ if far m = 1 then 0 else ex (-gw (lst u w m) * ds m) -/ split_ifs <;> positivity
  have l : |∑ m ∈ range (qn u w), if far m = 1 then 0 else (if u = 0 then gc (lst u w m) else gd (lst u w m))*g m*t m| ≤ L := by
    refine le_of_eq_of_le ?_ (cs3 n _); congr 1; simp only [mul_sum]; rw [sum_comm]; scg m a
    --> m : ℕ;  a : m ∈ range (qn u w)
    --> ⊢ (if far m = 1 then 0 else …) = ∑ x ∈ range 3, (X x - c x) * if far m = 1 then 0 else gl u (lst u w m) * g m * (c x - gp (lst u w m) x)
    by_cases f : far m = 1 <;> simp only [f,if_true,if_false,t,gl,s3] <;> ring
  rw [abs_le] at l; clear_value L g
  --> l : (-L ≤ …) ∧ (∑ m ∈ range (qn u w), if far m = 1 then 0 else (if u = 0 then gc (lst u w m) else gd (lst u w m)) * g m * t m) ≤ L
  have r2 := (Real.sqrt_le_iff.1 n).2
  --> r2 : dd X c ≤ r ^ 2
  unfold Good; by_cases u0 : u = 0
  --> u0 : u = 0  ⊢ if u = 0 then Vc' (pt X) ≤ 2.1 + lc nH gg gc (pt X) else lc nH gg gd (pt X) ≤ 0.381
  · simp only [if_pos u0] at h l ⊢
    --> h : 0 < max ((∑ m ∈ range (qn u w), if far m = 1 then 0 else gc (lst u w m) * g m * (1 - gw (lst u w m) * r ^ 2)) - L) 0 + 2.1 - ∑ a ∈ range 4, nz a / max (√(∑ k ∈ range 3, (c k - rn a k) ^ 2) - r) 2e-3
    --> l : (-L ≤ ∑ x ∈ range (qn u w), if far x = 1 then 0 else gc (lst u w x) * g x * t x) ∧ (∑ x ∈ range (qn u w), if far x = 1 then 0 else gc (lst u w x) * g x * t x) ≤ L
    --> ⊢ Vc' (pt X) ≤ 2.1 + lc nH gg gc (pt X)
    have a : Vc' (pt X) ≤ ∑ a ∈ range 4, nz a/max (√(dd c (rn a))-r) 0.002 := by
      refine sum_le_sum fun a _ => ?_
      --> a : ℕ;  x✝ : a ∈ range 4
      --> ⊢ nz a * (max ‖pt X - pt (rn a)‖ 2e-3)⁻¹ ≤ nz a / max (√(dd c (rn a)) - r) 2e-3
      have := nzp a; rw [← div_eq_mul_inv]; gcongr
      --> this : 0 ≤ nz a  ⊢ √(dd c (rn a)) - r ≤ ‖pt X - pt (rn a)‖
      rw [ddc,ndd] at n; rw [ndd]; /-> n : ‖pt c - pt X‖ ≤ r  ⊢ ‖pt c - pt (rn a)‖ - r ≤ ‖pt X - pt (rn a)‖ -/ linarith [norm_sub_le_norm_sub_add_norm_sub (pt c) (pt X) (pt (rn a))]
    have b : (∑ m ∈ range (qn u w), if far m = 1 then 0 else gc (lst u w m)*g m*(1-gw (lst u w m)*r^2))-L ≤ lc nH gg gc (pt X) := by
      refine le_trans ?_ (K (fun m => gc m*gg m (pt X)) fun m _ => (mul_pos (gcp m) (Gp _ _ _)).le)
      --> ⊢ … ≤ ∑ j ∈ range (qn u w), gc (lst u w j) * gg (lst u w j) (pt X)
      refine (sub_le_sub_left l.2 _).trans ?_; rw [← sum_sub_distrib]; refine sum_le_sum fun m _ => ?_
      --> m : ℕ;  x✝ : m ∈ range (qn u w)
      --> ⊢ ((if far m = 1 then 0 else …) - if far m = 1 then 0 else gc (lst u w m) * g m * t m) ≤ gc (lst u w m) * gg (lst u w m) (pt X)
      split_ifs with f
      --> f : far m = 1  ⊢ 0 - 0 ≤ gc (lst u w m) * gg (lst u w m) (pt X)
      · rw [sub_self]; /-> ⊢ 0 ≤ gc (lst u w m) * gg (lst u w m) (pt X) -/ exact (mul_pos (gcp (lst u w m)) (Gp _ _ _)).le
      --> f : ¬far m = 1  ⊢ … - gc (lst u w m) * g m * t m ≤ …
      rw [e m f,← mul_sub,← mul_assoc]; refine mul_le_mul_of_nonneg_left ?_ (mul_nonneg (gcp (lst u w m)).le (g0 m))
      --> ⊢ 1 - gw (lst u w m) * r ^ 2 - t m ≤ ex (-t m - gw (lst u w m) * dd X c)
      nlinarith [Real.add_one_le_exp (-t m-gw (lst u w m)*dd X c),gwp (lst u w m)]
    unfold dd at a; /-> a : Vc' (pt X) ≤ ∑ a ∈ range 4, nz a / max (√(∑ k ∈ range 3, (c k - rn a k) ^ 2) - r) 2e-3 -/ linarith [max_le b (lcp gcp _)]
  --> u0 : ¬u = 0  ⊢ if u = 0 then Vc' (pt X) ≤ 2.1 + lc nH gg gc (pt X) else lc nH gg gd (pt X) ≤ 0.381
  simp only [if_neg u0] at h l ⊢
  --> h : 0 < (0.378 - ∑ m ∈ range (qn u w), if far m = 1 then 0 else hi m) - L
  --> l : (-L ≤ ∑ x ∈ range (qn u w), if far x = 1 then 0 else gd (lst u w x) * g x * t x) ∧ (∑ x ∈ range (qn u w), if far x = 1 then 0 else gd (lst u w x) * g x * t x) ≤ L
  --> ⊢ lc nH gg gd (pt X) ≤ 0.381
  obtain rfl : u = 1 := by omega
  have K' := K (fun m => gd m*(ex (-12)-gg m (pt X))) fun m h => mul_nonneg (gdp m).le (sub_nonneg.2 (h rfl))
  --> K' : ∑ j ∈ range (qn 1 w), gd (lst 1 w j) * (ex (-12) - gg (lst 1 w j) (pt X)) ≤ ∑ m ∈ range nH, gd m * (ex (-12) - gg m (pt X))
  simp only [mul_sub,sum_sub_distrib,← sum_mul] at K'; unfold lc
  --> K' : (∑ i ∈ range (qn 1 w), gd (lst 1 w i)) * ex (-12) - ∑ x ∈ range (qn 1 w), gd (lst 1 w x) * gg (lst 1 w x) (pt X) ≤ (∑ i ∈ range nH, gd i) * ex (-12) - ∑ x ∈ range nH, gd x * gg x (pt X)
  --> ⊢ ∑ i ∈ range nH, gd i * gg i (pt X) ≤ 0.381
  have : ∑ m ∈ range (qn 1 w), gd (lst 1 w m)*gg (lst 1 w m) (pt X) ≤ ∑ m ∈ range (qn 1 w), ((if far m = 1 then 0 else hi m)-(if far m = 1 then 0 else gd (lst 1 w m)*g m*t m)+gd (lst 1 w m)*ex (-12)) := by
    refine sum_le_sum fun m _ => ?_
    --> m : ℕ;  x✝ : m ∈ range (qn 1 w)  ⊢ … ≤ … + gd (lst 1 w m) * ex (-12)
    have := gdp (lst 1 w m); have := gwp (lst 1 w m); split_ifs with f
    --> this✝ : 0 < gd (lst 1 w m);  this : 0 < gw (lst 1 w m);  f : far m = 1
    --> ⊢ gd (lst 1 w m) * gg (lst 1 w m) (pt X) ≤ 0 - 0 + gd (lst 1 w m) * ex (-12)
    · rw [sub_self,zero_add]; gcongr
      --> ⊢ gg (lst 1 w m) (pt X) ≤ ex (-12)
      have q (k) (h : k < 3) (f : ch k < glo 1 (lst 1 w m) k ∨ ghi 1 (lst 1 w m) k < cl k) : gg (lst 1 w m) (pt X) ≤ ex (-12) := by
        have := abs_le.1 ((coab X c h).trans n); simp only [ch,cl] at f
        --> f : c k + r < glo 1 (lst 1 w m) k ∨ ghi 1 (lst 1 w m) k < c k - r
        --> this : -r ≤ X k - c k ∧ X k - c k ≤ r
        exact gfar h (f.imp (fun _ => by linarith) fun _ => by linarith)
      simp only [far,ite_eq_left_iff,zero_ne_one,imp_false,not_not] at f
      --> f : (ch 1 < glo 1 (lst 1 w m) 1 ∨ ghi 1 (lst 1 w m) 1 < cl 1) ∨ (ch 0 < glo 1 (lst 1 w m) 0 ∨ ghi 1 (lst 1 w m) 0 < cl 0) ∨ ch 2 < glo 1 (lst 1 w m) 2 ∨ ghi 1 (lst 1 w m) 2 < cl 2
      rcases f with f | f | f <;> exact q _ (by simp) f
    --> this✝ : 0 < gd (lst 1 w m);  this : 0 < gw (lst 1 w m);  f : ¬far m = 1
    --> ⊢ gd (lst 1 w m) * gg (lst 1 w m) (pt X) ≤ hi m - gd (lst 1 w m) * g m * t m + gd (lst 1 w m) * ex (-12)
    refine le_add_of_le_of_nonneg ?_ (by positivity)
    --> ⊢ gd (lst 1 w m) * gg (lst 1 w m) (pt X) ≤ hi m - gd (lst 1 w m) * g m * t m
    simp only [hi]; rw [e m f,← mul_sub,← mul_assoc]; refine mul_le_mul_of_nonneg_left ?_ (mul_nonneg (gdp (lst 1 w m)).le (g0 m))
    --> ⊢ ex (-t m - gw (lst 1 w m) * dd X c) ≤ ex (2 * gw (lst 1 w m) * √(ds m) * r) - 2 * gw (lst 1 w m) * √(ds m) * r - t m
    have a : |-t m| ≤ 2*gw (lst 1 w m)*√(ds m)*r := by
      simp only [t,ds]; rw [abs_neg,abs_mul,abs_of_pos (by positivity),mul_assoc (2*gw (lst 1 w m)),mul_comm _ r]
      --> ⊢ 2 * gw (lst 1 w m) * |∑ k ∈ range 3, (X k - c k) * (c k - gp (lst 1 w m) k)| ≤ 2 * gw (lst 1 w m) * (r * √(∑ k ∈ range 3, (c k - gp (lst 1 w m) k) ^ 2))
      exact mul_le_mul_of_nonneg_left (cs3 n _) (by positivity)
    linarith [exle a,Real.exp_le_exp.2 (sub_le_self (-t m) (show 0 ≤ gw (lst 1 w m)*dd X c by unfold dd; /-> ⊢ 0 ≤ gw (lst 1 w m) * ∑ k ∈ range 3, (X k - c k) ^ 2 -/ positivity))]
  rw [sum_add_distrib,sum_sub_distrib,← sum_mul] at this; /-> this : … ≤ ((∑ x ∈ range (qn 1 w), if far x = 1 then 0 else hi x) - ∑ x ∈ range (qn 1 w), if far x = 1 then 0 else gd (lst 1 w x) * g x * t x) + (∑ i ∈ range (qn 1 w), gd (lst 1 w i)) * ex (-12) -/ linarith [fact F 7,l.1]
lemma cube_ok (F : Facts) {u w} {X : Pt} (hu : u < 2) (K : Lk u w X) (d) : ∀ {x y z h : ℝ}, cube d u w x y z h ≠ 0 → |X 0-x| ≤ h → |X 1-y| ≤ h → |X 2-z| ≤ h → Good u X := by
  induction d using Nat.strong_induction_on with | _ d ih
  --> ih : ∀ m < d, ∀ {x y z h : ℝ}, cube m u w x y z h ≠ 0 → |X 0 - x| ≤ h → |X 1 - y| ≤ h → |X 2 - z| ≤ h → Good u X
  intro x y z h e a b c; rw [cube] at e; split_ifs at e with p q
  --> x y z h : ℝ;  a : |X 0 - x| ≤ h;  b : |X 1 - y| ≤ h;  c : |X 2 - z| ≤ h
  --> p : 0 < cell u w x y z (1.7321 * h);  e : 1 ≠ 0
  · refine cell_ok F hu K p (Real.sqrt_le_iff.2 ⟨by linarith [abs_nonneg (X 0-x)],?_⟩)
    --> ⊢ dd X (c3 x y z) ≤ (1.7321 * h) ^ 2
    have s {t : ℝ} (a : |t| ≤ h) : t^2 ≤ h^2 := sq_le_sq' (abs_le.1 a).1 (abs_le.1 a).2
    simp [dd,s3,c3]; /-> ⊢ (X 0 - x) ^ 2 + (X 1 - y) ^ 2 + (X 2 - z) ^ 2 ≤ (1.7321 * h) ^ 2 -/ linarith [s a,s b,s c,sq_nonneg h]
  --> x y z h : ℝ;  a : |X 0 - x| ≤ h;  b : |X 1 - y| ≤ h;  c : |X 2 - z| ≤ h
  --> p : ¬0 < cell u w x y z (1.7321 * h);  q : d = 0;  e : 0 ≠ 0
  · simp at e
  --> x y z h : ℝ;  a : |X 0 - x| ≤ h;  b : |X 1 - y| ≤ h;  c : |X 2 - z| ≤ h
  --> p : ¬0 < cell u w x y z (1.7321 * h);  q : ¬d = 0
  --> e : ∏ i ∈ range 2, ∏ j ∈ range 2, ∏ k ∈ range 2, cube (d - 1) u w (x + h * (↑i - 0.5)) (y + h * (↑j - 0.5)) (z + h * (↑k - 0.5)) (h / 2) ≠ 0
  have s {t x : ℝ} (a : |t-x| ≤ h) : ∃ i ∈ range 2, |t-(x+h*((i:ℕ)-0.5))| ≤ h/2 := by
    simp only [abs_le] at a ⊢; rcases le_total t x with l | l
    --> a : -h ≤ t - x ∧ t - x ≤ h;  l : t ≤ x
    --> ⊢ ∃ i ∈ range 2, -(h / 2) ≤ t - (x + h * (↑i - 0.5)) ∧ t - (x + h * (↑i - 0.5)) ≤ h / 2
    exacts [⟨0,by simp,by push_cast; constructor <;> linarith⟩,⟨1,by simp,by push_cast; /-> l : x ≤ t  ⊢ -(h / 2) ≤ t - (x + h * (1 - 0.5)) ∧ t - (x + h * (1 - 0.5)) ≤ h / 2 -/ constructor <;> linarith⟩]
  obtain ⟨i,hi,a⟩ := s a; obtain ⟨j,hj,b⟩ := s b; obtain ⟨k,hk,c⟩ := s c
  --> i : ℕ;  hi : i ∈ range 2;  a : |X 0 - (x + h * (↑i - 0.5))| ≤ h / 2;  j : ℕ;  hj : j ∈ range 2
  --> b : |X 1 - (y + h * (↑j - 0.5))| ≤ h / 2;  k : ℕ;  hk : k ∈ range 2
  --> c : |X 2 - (z + h * (↑k - 0.5))| ≤ h / 2
  simp only [prod_ne_zero_iff] at e; /-> e : ∀ a ∈ range 2, ∀ a_2 ∈ range 2, ∀ a_4 ∈ range 2, cube (d - 1) u w (x + h * (↑a - 0.5)) (y + h * (↑a_2 - 0.5)) (z + h * (↑a_4 - 0.5)) (h / 2) ≠ 0 -/ exact ih _ (by omega) (e i hi j hj k hk) a b c
lemma good1 (F : Facts) {u} (hu : u < 2) (X : Pt) (z : 0 ≤ X 2) : Good u X := by
  by_cases! h : ∀ k < 3, |X k| ≤ 8
  --> h : ∀ k < 3, |X k| ≤ 8
  · have s {t : ℝ} (a : 0 ≤ t) (n : ℕ) (b : t ≤ n+1) : ∃ i ≤ n, |t-(i:ℕ)-0.5| ≤ 0.5 := by
      induction n with
      --> b : t ≤ ↑0 + 1  ⊢ ∃ i ≤ 0, |t - ↑i - 0.5| ≤ 0.5
      | zero => exact ⟨0,le_rfl,by rw [abs_le]; push_cast at *; /-> b : t ≤ 0 + 1  ⊢ -0.5 ≤ t - 0 - 0.5 ∧ t - 0 - 0.5 ≤ 0.5 -/ constructor <;> linarith⟩
      | succ n ih =>
        --> ih : t ≤ ↑n + 1 → ∃ i ≤ n, |t - ↑i - 0.5| ≤ 0.5;  b : t ≤ ↑(n + 1) + 1
        --> ⊢ ∃ i ≤ n + 1, |t - ↑i - 0.5| ≤ 0.5
        rcases le_total t (n+1) with l | l
        --> l : t ≤ ↑n + 1
        · exact (ih l).imp fun i h => ⟨by omega,h.2⟩
        --> l : ↑n + 1 ≤ t
        exact ⟨n+1,le_rfl,by rw [abs_le]; push_cast at *; /-> b : t ≤ ↑n + 1 + 1  ⊢ -0.5 ≤ t - (↑n + 1) - 0.5 ∧ t - (↑n + 1) - 0.5 ≤ 0.5 -/ constructor <;> linarith⟩
    have a := abs_le.1 (h 0 (by simp)); have b := abs_le.1 (h 1 (by simp)); have c := abs_le.1 (h 2 (by simp))
    --> a : -8 ≤ X 0 ∧ X 0 ≤ 8;  b : -8 ≤ X 1 ∧ X 1 ≤ 8;  c : -8 ≤ X 2 ∧ X 2 ≤ 8
    obtain ⟨i,hi,a⟩ := @s (2*X 0+16) (by linarith) 31 (by push_cast; /-> ⊢ 2 * X 0 + 16 ≤ 31 + 1 -/ linarith)
    --> i : ℕ;  hi : i ≤ 31;  a : |2 * X 0 + 16 - ↑i - 0.5| ≤ 0.5
    obtain ⟨j,hj,b⟩ := @s (2*X 1+16) (by linarith) 31 (by push_cast; /-> ⊢ 2 * X 1 + 16 ≤ 31 + 1 -/ linarith)
    --> j : ℕ;  hj : j ≤ 31;  b : |2 * X 1 + 16 - ↑j - 0.5| ≤ 0.5
    obtain ⟨k,hk,c⟩ := @s (2*X 2) (by linarith) 15 (by push_cast; /-> ⊢ 2 * X 2 ≤ 15 + 1 -/ linarith)
    --> k : ℕ;  hk : k ≤ 15;  c : |2 * X 2 - ↑k - 0.5| ≤ 0.5
    obtain ⟨w,hw,e1,e2,e3⟩ : ∃ w < 16384, w%32 = i ∧ w/32%32 = j ∧ w/1024 = k := ⟨i+32*j+1024*k,by omega⟩
    have n (l) (p : l < 3) : |X l-qc w l| ≤ 0.25 := by
      rw [qc,e1,e2,e3]; rw [abs_le] at a b c ⊢; /-> a : -0.5 ≤ 2 * X 0 + 16 - ↑i - 0.5 ∧ 2 * X 0 + 16 - ↑i - 0.5 ≤ 0.5;  b : -0.5 ≤ 2 * X 1 + 16 - ↑j - 0.5 ∧ 2 * X 1 + 16 - ↑j - 0.5 ≤ 0.5;  c : -0.5 ≤ 2 * X 2 - ↑k - 0.5 ∧ 2 * X 2 - ↑k - 0.5 ≤ 0.5  ⊢ (-0.25 ≤ X l - if l = 0 then ↑i / 2 - 7.75 else if l = 1 then ↑j / 2 - 7.75 else ↑k / 2 + 0.25) ∧ (X l - if l = 0 then ↑i / 2 - 7.75 else if l = 1 then ↑j / 2 - 7.75 else ↑k / 2 + 0.25) ≤ 0.25 -/ interval_cases l <;> norm_num <;> constructor <;> linarith
    exact cube_ok F hu (link F hu hw n) _ ((fact F 5) u hu w hw).1 (n 0 (by simp)) (n 1 (by simp)) (n 2 (by simp))
  --> h : ∃ k < 3, 8 < |X k|
  obtain ⟨k,hk,h⟩ := h; unfold Good; split_ifs
  --> k : ℕ;  hk : k < 3;  h : 8 < |X k|;  h✝ : u = 0  ⊢ Vc' (pt X) ≤ 2.1 + lc nH gg gc (pt X)
  · refine le_add_of_le_of_nonneg (le_trans (b := ∑ c ∈ range 4, nz c*(if c = 2 then 4 else 6:ℝ)⁻¹) (sum_le_sum fun c m => ?_) (by norm_num [sum_range_succ,nz])) (lcp gcp _)
    --> c : ℕ;  m : c ∈ range 4  ⊢ nz c * (max ‖pt X - pt (rn c)‖ 2e-3)⁻¹ ≤ nz c * (if c = 2 then 4 else 6)⁻¹
    refine mul_le_mul_of_nonneg_left (inv_anti₀ (by positivity) (le_max_of_le_left ?_)) (nzp c)
    --> ⊢ (if c = 2 then 4 else 6) ≤ ‖pt X - pt (rn c)‖
    have : |rn c k| ≤ 8-if c = 2 then 4 else 6 := by rw [mem_range] at m; /-> m : c < 4 -/ interval_cases c <;> interval_cases k <;> norm_num [rn,abs_le]
    rw [← ndd]; /-> ⊢ (if c = 2 then 4 else 6) ≤ √(dd X (rn c)) -/ linarith [coab X (rn c) hk,abs_sub_abs_le_abs_sub (X k) (rn c k)]
  --> k : ℕ;  hk : k < 3;  h : 8 < |X k|;  h✝ : ¬u = 0  ⊢ lc nH gg gd (pt X) ≤ 0.381
  refine le_trans ?_ ((fact F 7).trans (by norm_num)); rw [sum_mul]
  --> ⊢ lc nH gg gd (pt X) ≤ ∑ i ∈ range nH, gd i * ex (-12)
  refine sum_le_sum fun m a => mul_le_mul_of_nonneg_left (gfar hk ?_) (gdp m).le
  --> m : ℕ;  a : m ∈ range nH  ⊢ X k < glo 1 m k ∨ ghi 1 m k < X k
  have := (fact F 6) m (mem_range.1 a) k hk
  --> this : -8 ≤ glo 1 m k ∧ ghi 1 m k ≤ 8
  exact (lt_abs.1 h).symm.imp (fun _ => by linarith) fun _ => by linarith
lemma good (F : Facts) {u} (hu : u < 2) (X : Pt) : Good u X := by
  rcases le_total 0 (X 2) with z | z
  --> z : 0 ≤ X 2
  · exact good1 F hu X z
  --> z : X 2 ≤ 0
  have := good1 F hu (c3 (X 0) (X 1) (-X 2)) (by simpa [c3])
  --> this : Good u (c3 (X 0) (X 1) (-X 2))
  have a (c : Vc) (h : ∀ m, c (nG+m) = c m) : lc nH gg c (pt (c3 (X 0) (X 1) (-X 2))) = lc nH gg c (pt X) := by
    simp only [lc,nH,sum_range_add,← sum_add_distrib]; scg m a
    --> m : ℕ;  a : m ∈ range nG
    --> ⊢ c m * gg m (pt (c3 (X 0) (X 1) (-X 2))) + c (nG + m) * gg (nG + m) (pt (c3 (X 0) (X 1) (-X 2))) = c m * gg m (pt X) + c (nG + m) * gg (nG + m) (pt X)
    simp only [h,gg,G,nd,dd,s3,c3,gw,gp]; simp [(mem_range.1 a).not_ge]; ring_nf
  have b : Vc' (pt (c3 (X 0) (X 1) (-X 2))) = Vc' (pt X) := by
    have this (c) : rn c 2 = 0 := by simp [rn]
    simp [Vc',← ndd,dd,s3,c3,this]
  rwa [Good,b,a gc (by simp [gc]),a gd (by simp [gd,gc,gw])] at this
lemma ggD (m) : Dec (gg m) := Gd (gwp m) _
lemma crude (F : Facts) {f} (s : Sm f) : Wk Vn f f ≤ 0.425*TT f f+2.1*S f f+∑ m ∈ range nH, gc m/vol (gw m)*S (gg m) f^2 := by
  have d := s.d; have v := s.v; have g := ggD; have cp := capP
  --> d : Dec f;  v : ∀ (k : Fin 3), Dec (dv (eb k) f);  g : ∀ (m : ℕ), Dec (gg m)
  --> cp : ∀ (P : Space), Pol fun x => (max ‖x - P‖ 2e-3)⁻¹
  have a : Wk Vn f f ≤ 0.044*TT f f+∑ c ∈ range 4, nz c*∫ x, f x*f x*(max ‖x-pt (rn c)‖ 0.002)⁻¹ := by
    rw [V_s d d]; refine (sum_le_sum fun c _ => mul_le_mul_of_nonneg_left (hardy s _) (nzp c)).trans_eq ?_
    --> ⊢ ∑ i ∈ range 4, nz i * (4e-3 * TT f f + ∫ (x : Space), f x * f x * (max ‖x - pt (rn i)‖ 2e-3)⁻¹) = …
    simp only [mul_add,sum_add_distrib]; congr 1; simp [sum_range_succ,nz]; /-> ⊢ 5 * (4e-3 * TT f f) + 4 * (4e-3 * TT f f) + 4e-3 * TT f f + 4e-3 * TT f f = 44e-3 * TT f f -/ ring
  have b : ∑ c ∈ range 4, nz c*∫ x, f x*f x*(max ‖x-pt (rn c)‖ 0.002)⁻¹ ≤ 2.1*S f f+∑ m ∈ range nH, gc m*∫ x, gg m x*(f x*f x) := by
    rw [← isum fun _ => by dec,← isum fun _ => by dec,S,← integral_const_mul,← integral_add (by dec) (by dec)]
    --> ⊢ ∫ (x : Space), ∑ i ∈ range 4, nz i * (f x * f x * (max ‖x - pt (rn i)‖ 2e-3)⁻¹) ≤ ∫ (a : Space), 2.1 * (f a * f a) + ∑ i ∈ range nH, gc i * (gg i a * (f a * f a))
    refine integral_mono (by dec) (by dec) fun x => ?_
    --> x : Space  ⊢ … ≤ 2.1 * (f x * f x) + ∑ i ∈ range nH, gc i * (gg i x * (f x * f x))
    obtain ⟨X,rfl⟩ := pt_s x; have := good F (u := 0) (by simp) X; rw [Good,if_pos rfl] at this
    --> X : Pt;  this : Vc' (pt X) ≤ 2.1 + lc nH gg gc (pt X)
    --> ⊢ ∑ i ∈ range 4, nz i * (f (pt X) * f (pt X) * (max ‖pt X - pt (rn i)‖ 2e-3)⁻¹) ≤ 2.1 * (f (pt X) * f (pt X)) + ∑ i ∈ range nH, gc i * (gg i (pt X) * (f (pt X) * f (pt X)))
    have := mul_le_mul_of_nonneg_right this (mul_self_nonneg (f (pt X)))
    --> this : Vc' (pt X) * (f (pt X) * f (pt X)) ≤ (2.1 + lc nH gg gc (pt X)) * (f (pt X) * f (pt X))
    simp only [Vc',lc,add_mul,sum_mul] at this; refine le_of_eq_of_le ?_ (this.trans_eq ?_); scr; congr 1; /-> this : ∑ i ∈ range 4, nz i * (max ‖pt X - pt (rn i)‖ 2e-3)⁻¹ * (f (pt X) * f (pt X)) ≤ 2.1 * (f (pt X) * f (pt X)) + ∑ i ∈ range nH, gc i * gg i (pt X) * (f (pt X) * f (pt X))  ⊢ ∑ i ∈ range nH, gc i * gg i (pt X) * (f (pt X) * f (pt X)) = … -/ scr
  have c : ∑ m ∈ range nH, gd m*∫ x, gg m x*((∑ k, dv (eb k) f x^2)/2) ≤ 0.381*TT f f := by
    rw [← isum fun _ => by dec,TT_i s,← integral_const_mul]
    --> ⊢ ∫ (x : Space), ∑ i ∈ range nH, gd i * (gg i x * ((∑ k, dv (eb k) f x ^ 2) / 2)) ≤ ∫ (a : Space), 0.381 * ((∑ k, dv (eb k) f a ^ 2) / 2)
    refine integral_mono (by dec) (by dec) fun x => ?_
    --> x : Space
    --> ⊢ ∑ i ∈ range nH, gd i * (gg i x * ((∑ k, dv (eb k) f x ^ 2) / 2)) ≤ 0.381 * ((∑ k, dv (eb k) f x ^ 2) / 2)
    obtain ⟨X,rfl⟩ := pt_s x; have := good F (u := 1) (by simp) X; rw [Good,if_neg (by simp)] at this
    --> X : Pt;  this : lc nH gg gd (pt X) ≤ 0.381
    --> ⊢ ∑ i ∈ range nH, gd i * (gg i (pt X) * ((∑ k, dv (eb k) f (pt X) ^ 2) / 2)) ≤ 0.381 * ((∑ k, dv (eb k) f (pt X) ^ 2) / 2)
    simp only [← mul_assoc,← sum_mul]; /-> ⊢ (∑ i ∈ range nH, gd i * gg i (pt X)) * ((∑ k, dv (eb k) f (pt X) ^ 2) / 2) ≤ … -/ exact mul_le_mul_of_nonneg_right this (by positivity)
  have e : ∑ m ∈ range nH, gc m*∫ x, gg m x*(f x*f x) ≤ ∑ m ∈ range nH, (gc m/vol (gw m)*S (gg m) f^2+gd m*∫ x, gg m x*((∑ k, dv (eb k) f x^2)/2)) :=
    sum_le_sum fun m _ => (mul_le_mul_of_nonneg_left (poin (gwp m) (gp m) s) (gcp m).le).trans_eq (by unfold gd gg; /-> m : ℕ;  x✝ : m ∈ range nH  ⊢ gc m * (S (G (gw m) (gp m)) f ^ 2 / vol (gw m) + 1 / gw m * ∫ (x : Space), G (gw m) (gp m) x * ((∑ k, dv (eb k) f x ^ 2) / 2)) = gc m / vol (gw m) * S (G (gw m) (gp m)) f ^ 2 + gc m / gw m * ∫ (x : Space), G (gw m) (gp m) x * ((∑ k, dv (eb k) f x ^ 2) / 2) -/ ring)
  rw [sum_add_distrib] at e; /-> e : … ≤ ∑ x ∈ range nH, gc x / vol (gw x) * S (gg x) f ^ 2 + ∑ x ∈ range nH, gd x * ∫ (x_1 : Space), gg x x_1 * ((∑ k, dv (eb k) f x_1 ^ 2) / 2) -/ linarith
end
section
open Numerics
lemma bap (i) : 0 < ba i := Real.exp_pos _
def bb (i : ℕ) := G (ba i) (bp i)
def uu (a : ℕ) := lc nB bb (cU a)
def vv (p : ℕ) := lc nP bb (bC p)
def ww (p : ℕ) := lc nP bb (cT p)
lemma bbS (i) : Sm (bb i) := .G (bap i) _
lemma bbD (i) : Dec (bb i) := (bbS i).d
lemma uuS (i) : Sm (uu i) := bT.pl bbS _ _
lemma uuD (i) : Dec (uu i) := (uuS i).d
lemma vvD (i) : Dec (vv i) := .lc bbD _ _
lemma wwD (i) : Dec (ww i) := .lc bbD _ _
lemma eO (i j) : S (bb i) (bb j) = bOv i j := S_G (bap i) (bap j) _ _
lemma eT (i j) : TT (bb i) (bb j) = bKi i j := TT_G (bap i) (bap j) _ _
lemma eG (i j) : Ck kN (bb i) (bb j) = bGa i j := N_G (bap i) (bap j) _ _
lemma eV (i j) : Wk Vn (bb i) (bb j) = bVn i j := V_G (bap i) (bap j) _ _
lemma eRr (c i j) : Wk (fun x => ‖x-pt (rn c)‖) (bb i) (bb j) = bR c i j := p1.w (bap i) (bap j) _ _ _
lemma Bl.ub {P B} {A : Mt} (b : Bl P B) (p : ∀ i, P (bb i)) (e : ∀ i j, B (bb i) (bb j) = A i j) (a i) : B (uu a) (bb i) = mt nB cU A a i := by
  rw [b.s,uu,b.r p (p i)]; simp only [e]; /-> ⊢ (dot nB (cU a) fun i_1 => A i i_1) = mt nB cU A a i -/ rfl
lemma Bl.uq {P B} {A : Mt} (b : Bl P B) (p : ∀ i, P (bb i)) (e : ∀ i j, B (bb i) (bb j) = A i j) (y) : bil nU nU (tri (cg nB A cU cU)) y y = B (lc nU uu y) (lc nU uu y) := by
  have q (a) : P (uu a) := b.pl p _ _
  rw [b.gr q q,← bil_tri fun i j => b.s (uu i) (uu j)]; congr 2; ext i j; /-> i j : ℕ  ⊢ cg nB A cU cU i j = B (uu i) (uu j) -/ simp only [uu,b.gr p p,e,cg_eq]
lemma qO (y) : bil nU nU UUOv y y = S (lc nU uu y) (lc nU uu y) := bS.uq bbD eO y
lemma qT (y) : bil nU nU UUKi y y = TT (lc nU uu y) (lc nU uu y) := bT.uq bbS eT y
lemma qG (y) : bil nU nU UUGa y y = Ck kN (lc nU uu y) (lc nU uu y) := bN.uq bbD eG y
lemma qV (y) : bil nU nU UUVn y y = Wk Vn (lc nU uu y) (lc nU uu y) := KV.bl.uq bbD eV y
lemma uO (a i) : S (uu a) (bb i) = UOv a i := bS.ub bbD eO a i
lemma ndle : ndl = dl := rfl
lemma ps {n A} (h : psd n A) (x) : 0 ≤ bil n n A x x := h x
lemma dot_m (c : ℝ) (x y : Vc) : dot n (fun i => c*x i) y = c*dot n x y := by simp only [dot,mul_sum,mul_assoc]
lemma bil_neg (x : Vc) : bil n n A (fun i => -1*x i) (fun i => -1*x i) = bil n n A x x := by unfold bil; /-> ⊢ ∑ i ∈ range n, ∑ j ∈ range n, (fun i => -1 * x i) i * A i j * (fun i => -1 * x i) j = ∑ i ∈ range n, ∑ j ∈ range n, x i * A i j * x j -/ scr
def Orth (w : Space → ℝ) := Sm w ∧ ∀ y, TT (lc nU uu y) w+2.35*S (lc nU uu y) w = 0
lemma split (F : Facts) {f} (s : Sm f) : ∃ y w, Orth w ∧ f = fun x => w x+1*lc nU uu y x := by
  let A : Matrix (Fin nU) (Fin nU) ℝ := fun i j => TT (uu i) (uu j)+2.35*S (uu i) (uu j)
  have ext (z : Fin nU → ℝ) : ∃ y : Vc, z = fun i : Fin nU => y i := ⟨fun i => if h : i < nU then z ⟨i,h⟩ else 0,by simp⟩
  have e (y : Vc) (i) : A.mulVecLin (fun i => y i) i = TT (uu i) (lc nU uu y)+2.35*S (uu i) (lc nU uu y) := by
    simp only [bT.r uuS (uuS _),bS.r uuD (uuD _),dot,sum_range,mul_sum,← sum_add_distrib]
    --> ⊢ A.mulVecLin (fun i => y ↑i) i = ∑ x, (y ↑x * TT (uu ↑i) (uu ↑x) + 2.35 * (y ↑x * S (uu ↑i) (uu ↑x)))
    change ∑ j : Fin nU, (_+_)*y j = _; /-> ⊢ ∑ j, (TT (uu ↑i) (uu ↑j) + 2.35 * S (uu ↑i) (uu ↑j)) * y ↑j = … -/ scr
  have o (w) (s : Sm w) (h : ∀ i : Fin nU, TT (uu i) w+2.35*S (uu i) w = 0) : Orth w := ⟨s,fun y => by
    --> w : Space → ℝ;  s : Sm w;  h : ∀ (i : Fin nU), TT (uu ↑i) w + 2.35 * S (uu ↑i) w = 0;  y : Vc
    --> ⊢ TT (lc nU uu y) w + 2.35 * S (lc nU uu y) w = 0
    simp only [bT.l uuS s,bS.l uuD s.d,dot,sum_range,mul_sum,← sum_add_distrib]; /-> ⊢ ∑ x, (y ↑x * TT (uu ↑x) w + 2.35 * (y ↑x * S (uu ↑x) w)) = 0 -/ exact sum_eq_zero fun i _ => by linear_combination y i*h i⟩
  have : Injective A.mulVecLin := (injective_iff_map_eq_zero _).2 fun z h => by
    --> z : Fin nU → ℝ;  h : A.mulVecLin z = 0  ⊢ z = 0
    obtain ⟨y,rfl⟩ := ext z
    --> y : Vc;  h : (A.mulVecLin fun i => y ↑i) = 0  ⊢ (fun i => y ↑i) = 0
    have a := (o _ (bT.pl uuS nU y) fun i => by rw [← e,h]; rfl).2 y
    --> a : TT (lc nU uu y) (lc nU uu y) + 2.35 * S (lc nU uu y) (lc nU uu y) = 0
    have b := ps (fact F 11) y; simp only [bil_sub,bil_add,bil_mul,ndle,bil_dl,qT,qO,dot] at b
    --> b : 0 ≤ TT (lc nU uu y) (lc nU uu y) + 2.35 * S (lc nU uu y) (lc nU uu y) - 1e-4 * ∑ i ∈ range nU, y i * y i
    ext i; have := single_le_sum (f := fun i => y i*y i) (fun _ _ => mul_self_nonneg _) (mem_range.2 i.2)
    --> i : Fin nU;  this : y ↑i * y ↑i ≤ ∑ x ∈ range nU, y x * y x  ⊢ y ↑i = 0 i
    exact mul_self_eq_zero.1 (le_antisymm (by linarith) (mul_self_nonneg _))
  obtain ⟨z,h⟩ := LinearMap.surjective_of_injective this fun i => TT (uu i) f+2.35*S (uu i) f
  --> z : Fin nU → ℝ;  h : A.mulVecLin z = fun i => TT (uu ↑i) f + 2.35 * S (uu ↑i) f
  obtain ⟨y,rfl⟩ := ext z; have u := bT.pl uuS nU y
  --> y : Vc;  h : (A.mulVecLin fun i => y ↑i) = fun i => TT (uu ↑i) f + 2.35 * S (uu ↑i) f
  --> u : Sm (lc nU uu y)
  refine ⟨y,_,o _ (bT.p (-1) s u) fun i => ?_,by simp⟩
  --> i : Fin nU
  --> ⊢ ((TT (uu ↑i) fun x => f x + -1 * lc nU uu y x) + 2.35 * S (uu ↑i) fun x => f x + -1 * lc nU uu y x) = 0
  have := congr($h i); rw [e] at this; rw [bT.ar _ s u (uuS _),bS.ar _ s.d u.d (uuD _)]; /-> this : TT (uu ↑i) (lc nU uu y) + 2.35 * S (uu ↑i) (lc nU uu y) = (fun i => TT (uu ↑i) f + 2.35 * S (uu ↑i) f) i  ⊢ TT (uu ↑i) f + -1 * TT (uu ↑i) (lc nU uu y) + 2.35 * (S (uu ↑i) f + -1 * S (uu ↑i) (lc nU uu y)) = 0 -/ linarith
lemma Orth.gb (F : Facts) {w} (o : Orth w) {f : ℕ → Space → ℝ} (d : ∀ i, Dec (f i)) {Y : Mt} (e : ∀ i a, Y i a = S (uu a) (f i)+2.35*Ck kN (uu a) (f i)) (t : ℝ) (n x) :
    0 ≤ t^2*TT w w+2*t*S (lc n f x) w+bil n n (fun i j => Ck kN (f i) (f j)-mt nU Y Y i j) x x := by
  let y : Vc := fun a => -1*tv n Y x a
  have u := bT.pl uuS nU y; have r := Dec.lc d n x
  --> u : Sm (lc nU uu y);  r : Dec (lc n f x)
  have a := newt2 (bS.p 2.35 r u.d) o.1 u t
  --> a : 0 ≤ (t ^ 2 * TT w w + 2 * t * (S (fun x_1 => lc n f x x_1 + 2.35 * lc nU uu y x_1) w + TT (lc nU uu y) w) + Ck kN (fun x_1 => lc n f x x_1 + 2.35 * lc nU uu y x_1) fun x_1 => lc n f x x_1 + 2.35 * lc nU uu y x_1) + 2 * S (fun x_1 => lc n f x x_1 + 2.35 * lc nU uu y x_1) (lc nU uu y) + TT (lc nU uu y) (lc nU uu y)
  rw [bN.sq _ r u.d,bS.a _ r u.d o.1.d,bS.a _ r u.d u.d] at a
  --> a : 0 ≤ t ^ 2 * TT w w + 2 * t * (S (lc n f x) w + 2.35 * S (lc nU uu y) w + TT (lc nU uu y) w) + (Ck kN (lc n f x) (lc n f x) + 2 * 2.35 * Ck kN (lc n f x) (lc nU uu y) + 2.35 ^ 2 * Ck kN (lc nU uu y) (lc nU uu y)) + 2 * (S (lc n f x) (lc nU uu y) + 2.35 * S (lc nU uu y) (lc nU uu y)) + TT (lc nU uu y) (lc nU uu y)
  have b := ps (fact F 10) y; simp only [bil_sub,bil_add,bil_mul,ndle,qT,qO,qG] at b; rw [bil_neg,bil_dl] at b
  --> b : 0 ≤ dot nU (tv n Y x) (tv n Y x) - (TT (lc nU uu y) (lc nU uu y) + 4.7 * S (lc nU uu y) (lc nU uu y) + 5.5225 * Ck kN (lc nU uu y) (lc nU uu y))
  have c : S (lc n f x) (lc nU uu y)+2.35*Ck kN (lc n f x) (lc nU uu y) = -1*dot nU (tv n Y x) (tv n Y x) := by
    rw [← dot_m,dotc,← bil_tv,bS.gr d uuD,bN.gr d uuD,← bil_mul,← bil_add]; /-> ⊢ bil n nU (fun i j => S (f i) (uu j) + 2.35 * Ck kN (f i) (uu j)) x y = bil n nU Y x fun i => -1 * tv n Y x i -/ exact bil_c fun i _ j _ => by rw [e,bS.s,bN.s]
  rw [bil_sub,bil_mt,← bN.gr d d]; /-> ⊢ 0 ≤ t ^ 2 * TT w w + 2 * t * S (lc n f x) w + (Ck kN (lc n f x) (lc n f x) - dot nU (tv n Y x) (tv n Y x)) -/ linear_combination a+b-2*t*o.2 y*(-1)+2*c
lemma gsym (f : ℕ → Space → ℝ) (Y i j) : Ck kN (f i) (f j)-mt nU Y Y i j = Ck kN (f j) (f i)-mt nU Y Y j i := by rw [bN.s]; /-> ⊢ Ck kN (f j) (f i) - mt nU Y Y i j = Ck kN (f j) (f i) - mt nU Y Y j i -/ simp only [mt,mul_comm]
lemma Orth.V (F : Facts) {w} (o : Orth w) : Wk Vn w w ≤ 0.616*TT w w+2.1*S w w := by
  let x : Vc := fun m => gc m/vol (gw m)*S (gg m) w
  have a := o.gb F ggD (Y := gY) (fun i a => by
    --> i a : ℕ  ⊢ gY i a = S (uu a) (gg i) + 2.35 * Ck kN (uu a) (gg i)
    rw [uu,bS.l bbD (ggD _),bN.l bbD (ggD _)]; simp only [bb,gg,S_G (bap _) (gwp _),N_G (bap _) (gwp _),gY,gY0,dot,dd,mul_sum,← sum_add_distrib]; scr) (-0.191) nH x
  --> a : 0 ≤ (-0.191) ^ 2 * TT w w + 2 * -0.191 * S (lc nH gg x) w + bil nH nH (fun i j => Ck kN (gg i) (gg j) - mt nU gY gY i j) x x
  rw [← bil_tri (gsym gg gY),bS.l ggD o.1.d] at a
  --> a : 0 ≤ ((-0.191) ^ 2 * TT w w + 2 * -0.191 * dot nH x fun i => S (gg i) w) + bil nH nH (tri fun i j => …) x x
  have e (i j) : Ck kN (gg i) (gg j) = _ := N_G (gwp i) (gwp j) _ _
  --> e : ∀ (i j : ℕ), Ck kN (gg i) (gg j) = ngam (gw i) (gw j) (dd (gp i) (gp j))
  have b : 0 ≤ bil nH nH (fun i j => 0.191*(vol (gw i)/gc i)*dl i j-tri (fun i j => Ck kN (gg i) (gg j)-mt nU gY gY i j) i j) x x := by simp only [e]; /-> ⊢ 0 ≤ bil nH nH (fun i j => … - tri (fun i j => ngam (gw i) (gw j) (dd (gp i) (gp j)) - mt nU gY gY i j) i j) x x -/ exact (fact F 12) x
  rw [bil_sub,bil_dg] at b
  --> b : 0 ≤ ∑ i ∈ range nH, x i * (0.191 * (vol (gw i) / gc i)) * x i - bil nH nH (tri fun i j => …) x x
  have c : ∑ i ∈ range nH, x i*(0.191*(vol (gw i)/gc i))*x i = 0.191*∑ m ∈ range nH, gc m/vol (gw m)*S (gg m) w^2 := by
    rw [mul_sum]; scg i h; have := gcp i; have := volp (gwp i); simp only [x]; /-> i : ℕ;  h : i ∈ range nH;  this✝ : 0 < gc i;  this : 0 < vol (gw i)  ⊢ gc i / vol (gw i) * S (gg i) w * (0.191 * (vol (gw i) / gc i)) * (gc i / vol (gw i) * S (gg i) w) = 0.191 * (gc i / vol (gw i) * S (gg i) w ^ 2) -/ field_simp
  have d : dot nH x (fun i => S (gg i) w) = ∑ m ∈ range nH, gc m/vol (gw m)*S (gg m) w^2 := by simp only [dot,x]; /-> ⊢ ∑ x ∈ range nH, gc x / vol (gw x) * S (gg x) w * S (gg x) w = … -/ scr
  linarith [crude F o.1]
lemma baz {E : Type} [NormedAddCommGroup E] [NormedSpace ℝ E] [FiniteDimensional ℝ E] [MeasureSpace E] [BorelSpace E] [(volume : Measure E).IsAddHaarMeasure] {r f h : E → ℝ}
    (p : ∀ᵐ x, 0 < r x) (a : Ker r) (b : Ker fun x => (r x)⁻¹) (c : Dec f) (d : Dec h) : 2*S f h ≤ Wk (fun x => (r x)⁻¹) h h+Wk r f f := by
  have i := (d.mul d.pol).ik b; have j := (c.mul c.pol).ik a
  --> i : Integrable (fun x => h x * h x * (r x)⁻¹) volume
  --> j : Integrable (fun x => f x * f x * r x) volume
  rw [S,Wk,Wk,← integral_add i j,← integral_const_mul]
  --> ⊢ ∫ (a : E), 2 * (f a * h a) ≤ ∫ (a : E), h a * h a * (r a)⁻¹ + f a * f a * r a
  refine integral_mono_ae (by dec) (i.fun_add j) (p.mono fun x q => ?_)
  --> x : E;  q : 0 < r x
  --> ⊢ (fun a => 2 * (f a * h a)) x ≤ (fun a => h a * h a * (r a)⁻¹ + f a * f a * r a) x
  dsimp only; rw [← sub_nonneg]; /-> ⊢ 0 ≤ h x * h x * (r x)⁻¹ + f x * f x * r x - 2 * (f x * h x) -/ exact le_of_le_of_eq (show 0 ≤ (h x-r x*f x)^2/r x by positivity) (by field_simp; /-> ⊢ (h x - r x * f x) ^ 2 = h x ^ 2 + r x ^ 2 * f x ^ 2 - h x * r x * f x * 2 -/ ring)
def hh (f : Space → ℝ) := TT f f-Wk Vn f f
lemma Orth.low (F : Facts) {w} (o : Orth w) (y) : let f := fun x => w x+1*lc nU uu y x
    bil nU nU Q0 y y-2*∑ c ∈ range 4, nz c*S (lc nB bb (tv nU (cF c) y)) w+0.31*TT w w ≤ hh f+2.35*S f f := by
  have u := bT.pl uuS nU y; have s := o.1; have D := bS.p (-0.119) u.d s.d
  --> u : Sm (lc nU uu y);  s : Sm w;  D : Dec fun x => lc nU uu y x + -0.119 * w x
  have a (c) : 0 ≤ Wk (fun x => ‖x-pt (rn c)‖⁻¹) (fun x => lc nU uu y x+ -0.119*w x) (fun x => lc nU uu y x+ -0.119*w x)+bil nU nU (mt nB (cF c) (FR c)) y y+0.238*S (lc nB bb (tv nU (cF c) y)) w := by
    have := baz (ae1 (pt (rn c))) (Ker.nrm.shift _) (Ker.inv.shift _) (Dec.lc bbD nB (tv nU (cF c) y)) D
    --> this : (2 * S (lc nB bb (tv nU (cF c) y)) fun x => lc nU uu y x + -0.119 * w x) ≤ (Wk (fun x => ‖x - pt (rn c)‖⁻¹) (fun x => lc nU uu y x + -0.119 * w x) fun x => lc nU uu y x + -0.119 * w x) + Wk (fun x => ‖x - pt (rn c)‖) (lc nB bb (tv nU (cF c) y)) (lc nB bb (tv nU (cF c) y))
    rw [bS.ar _ u.d s.d (.lc bbD _ _),(Ker.nrm.shift _).bl.gr bbD bbD,bS.gr bbD uuD] at this
    --> this : 2 * (bil nB nU (fun i j => S (bb i) (uu j)) (tv nU (cF c) y) y + -0.119 * S (lc nB bb (tv nU (cF c) y)) w) ≤ … + bil nB nB (fun i j => Wk (fun x => ‖x - pt (rn c)‖) (bb i) (bb j)) (tv nU (cF c) y) (tv nU (cF c) y)
    have e : mt nB (cF c) (FR c) = fun i j => cg nB (bR c) (cF c) (cF c) i j-2*mt nB (cF c) UOv i j := by
      ext i j; simp only [cg,mt,FR]; rw [mul_sum,← sum_sub_distrib]; /-> i j : ℕ  ⊢ ∑ k ∈ range nB, cF c i k * (∑ k_1 ∈ range nB, cF c j k_1 * bR c k k_1 - 2 * UOv j k) = ∑ x ∈ range nB, (cF c i x * ∑ k ∈ range nB, cF c j k * bR c x k - 2 * (cF c i x * UOv j x)) -/ scr
    rw [e,bil_sub,bil_mul,bil_cg,bil_mt,dotc,← bil_tv,bil_t UOv]; simp only [eRr,bS.s (bb _),uO] at this; /-> this : 2 * (bil nB nU (fun i j => UOv j i) (tv nU (cF c) y) y + …) ≤ … + bil nB nB (fun i j => bR c i j) (tv nU (cF c) y) (tv nU (cF c) y)  ⊢ 0 ≤ … + (bil nB nB (bR c) (tv nU (cF c) y) (tv nU (cF c) y) - 2 * bil nB nU (fun i j => UOv j i) (tv nU (cF c) y) y) + … -/ linarith
  have b := sum_nonneg (s := range 4) fun c _ => mul_nonneg (nzp c) (a c)
  --> b : 0 ≤ ∑ i ∈ range 4, nz i * ((Wk (fun x => ‖x - pt (rn i)‖⁻¹) (fun x => lc nU uu y x + -0.119 * w x) fun x => lc nU uu y x + -0.119 * w x) + bil nU nU (mt nB (cF i) (FR i)) y y + 0.238 * S (lc nB bb (tv nU (cF i) y)) w)
  simp only [mul_add,sum_add_distrib,mul_left_comm _ (0.238:ℝ),← mul_sum] at b; rw [← V_s D D,KV.bl.sq _ u.d s.d,KV.bl.s _ w] at b
  --> b : 0 ≤ Wk Vn (lc nU uu y) (lc nU uu y) + 2 * -0.119 * Wk Vn w (lc nU uu y) + (-0.119) ^ 2 * Wk Vn w w + ∑ x ∈ range 4, nz x * bil nU nU (mt nB (cF x) (FR x)) y y + 0.238 * ∑ i ∈ range 4, nz i * S (lc nB bb (tv nU (cF i) y)) w
  have e : Q0 = fun i j => UUKi i j+2.35*UUOv i j-UUVn i j-(UUVn i j+∑ c ∈ range 4, nz c*mt nB (cF c) (FR c) i j)/0.119 := rfl
  simp only [e,bil_add,bil_sub,bil_mul,bil_div,bil_sum,qT,qO,qV,hh,bT.sq 1 s u,bS.sq 1 s.d u.d,KV.bl.sq 1 s.d u.d]
  have c := o.2 y; rw [bT.s,bS.s] at c
  --> c : TT w (lc nU uu y) + 2.35 * S w (lc nU uu y) = 0  ⊢ (long)
  have : 0 ≤ S w w := integral_nonneg fun _ => mul_self_nonneg _
  norm_num only at *; linarith [o.V F,TT_p w]
lemma lcpad (F : Facts) (c) : lc nB bb (pad 0 nP c) = lc nP bb c := by
  ext x; /-> x : Space  ⊢ lc nB bb (pad 0 nP c) x = lc nP bb c x -/ simpa only [lc,mul_comm,zero_add] using spad (o := 0) (by simpa using fact F 8) (bb · x) c
def bGt : Mt := fun i j => bGa i j-mt nU bY bY i j
lemma bGt_e : cg nB bGt Rh Rh = fun i j => cg nB bGa Rh Rh i j-mt nU RY RY i j := by
  ext i j; rw [cg_eq,cg_eq]; unfold bGt; rw [bil_sub,bil_mt]; /-> i j : ℕ  ⊢ bil nB nB bGa (Rh i) (Rh j) - dot nU (tv nB bY (Rh i)) (tv nB bY (Rh j)) = bil nB nB bGa (Rh i) (Rh j) - mt nU RY RY i j -/ rfl
def rr (R : Space → ℝ) : Vc := tv nB cW fun i => S (bb i) R
def CC (c : ℕ) (f g : Space → ℝ) := Ck kN f g/0.115+bil nB nB (Mp c) (fun i => S (bb i) f) fun i => S (bb i) g
def QQ (R f : Space → ℝ) := S R f-dot nM (fun p => S (ww p) R) fun p => S (vv p) f
lemma one (F : Facts) {f} (s : Sm f) (R : ℕ → Space → ℝ) (d : ∀ c, Dec (R c)) :
    bil nM nM daa (fun p => S (vv p) f) (fun p => S (vv p) f) ≤ hh f+2.35*S f f+∑ c ∈ range 2, (2*QQ (R c) f+CC c (R c) (R c)) := by
  obtain ⟨y,w,o,ef⟩ := split F s
  --> y : Vc;  w : Space → ℝ;  o : Orth w;  ef : f = fun x => w x + 1 * lc nU uu y x
  have L := o.low F y; simp only [← ef] at L
  --> L : bil nU nU Q0 y y - 2 * ∑ c ∈ range 4, nz c * S (lc nB bb (tv nU (cF c) y)) w + 0.31 * TT w w ≤ hh f + 2.35 * S f f
  have wd := o.1.d
  --> wd : Dec w
  have sp {g} (q : Dec g) : S g f = S g w+dot nU y fun a => S (uu a) g := by rw [ef,bS.ar 1 wd (.lc uuD _ _) q,one_mul,bS.s g (lc _ _ _),bS.l uuD q]
  clear ef
  have r1 (c a) (h : a ∈ range nU) : S (uu a) (R c) = rr (R c) a := by simp only [uu,bS.l bbD (d c),rr,tv,dot,cW,if_pos (mem_range.1 h),mul_comm]
  have r2 (c p) : S (ww p) (R c) = rr (R c) (nU+p) := by
    rw [ww,← lcpad F,bS.l bbD (d c),dotc]; /-> ⊢ dot nB (fun i => S (bb i) (R c)) (pad 0 nP (cT p)) = rr (R c) (nU + p) -/ simp [rr,tv,dot,cW,pad]
  have cv (p) : vv p = lc nB bb (cV p) := (lcpad F _).symm
  let r : Vc := fun a => rr (R 0) a+rr (R 1) a
  let x : Vc := fun p => S (vv p) w
  let σ : Vc := fun p => S (vv p) f
  have A (c) : 0 ≤ 0.115*TT w w+2*S (R c) w+4.7*(∑ a ∈ range nU, rr (R c) a*(dy a*S (uu a) w))+Ck kN (R c) (R c)/0.115-bil nU nU Ee (rr (R c)) (rr (R c)) := by
    let z : Vc := fun a => -1*(rr (R c) a*dy a)
    have a := newt2 (d c) o.1 (bT.pl uuS nU z) 0.115
    --> a : 0 ≤ 0.115 ^ 2 * TT w w + 2 * 0.115 * (S (R c) w + TT (lc nU uu z) w) + Ck kN (R c) (R c) + 2 * S (R c) (lc nU uu z) + TT (lc nU uu z) (lc nU uu z)
    have b := o.2 z; rw [bS.l uuD wd,dot_m] at b; simp only [dot,mul_assoc] at b
    --> b : TT (lc nU uu z) w + 2.35 * (-1 * ∑ x ∈ range nU, rr (R c) x * (dy x * S (uu x) w)) = 0
    rw [← qT,bS.s _ (lc _ _ _),bS.l uuD (d c),dot_m,dot,sum_congr rfl fun a h => by rw [r1 c a h]] at a
    --> a : 0 ≤ … + 2 * (-1 * ∑ a ∈ range nU, rr (R c) a * dy a * rr (R c) a) + bil nU nU UUKi z z
    have e : bil nU nU (fun i j => dy i*UUKi i j*dy j) (rr (R c)) (rr (R c)) = bil nU nU UUKi z z := by simp only [bil,z]; /-> ⊢ ∑ x ∈ range nU, ∑ x_1 ∈ range nU, rr (R c) x * (dy x * UUKi x x_1 * dy x_1) * rr (R c) x_1 = ∑ x ∈ range nU, ∑ x_1 ∈ range nU, -1 * (rr (R c) x * dy x) * UUKi x x_1 * (-1 * (rr (R c) x_1 * dy x_1)) -/ scr
    unfold Ee; rw [bil_div,bil_sub,bil_mul,ndle,bil_dg,e]; norm_num only at *; linarith
  have B (c) : CC c (R c) (R c) = Ck kN (R c) (R c)/0.115+bil nF nF (dM c) (rr (R c)) (rr (R c)) := by
    rw [CC,rr,← bil_cg]; unfold Mp; rw [bil_div,bil_add,← bil_t (M2 c),add_self_div_two]; /-> ⊢ (Ck kN (R c) (R c) / 0.115 + bil nB nB (M2 c) (fun i => S (bb i) (R c)) fun i => S (bb i) (R c)) = Ck kN (R c) (R c) / 0.115 + bil nB nB (cg nF (dM c) cW cW) (fun i => S (bb i) (R c)) fun i => S (bb i) (R c) -/ rfl
  have H2 : bil nF nF (dM 2) r r ≤ ∑ c ∈ range 2, (bil nF nF (dM c) (rr (R c)) (rr (R c))+bil nU nU Ee (rr (R c)) (rr (R c))) := by
    let X := cat nF (rr (R 0)) (rr (R 1))
    have a (K) (h : K ≤ nF) : At nX X 0 K (rr (R 0)) := ⟨by unfold nX; omega,fun i l => by simp [X,cat,l.trans_le h]⟩
    have b (K) (h : K ≤ nF) : At nX X nF K (rr (R 1)) := ⟨by unfold nX; omega,fun i l => by simp [X,cat]⟩
    have l : nU ≤ nF := Nat.le_add_right _ _
    have h : 0 ≤ bil nX nX (fun i j => emb 0 nF 0 nF (dM 0) i j+emb 0 nU 0 nU Ee i j+emb nF nF nF nF (dM 1) i j+emb nF nU nF nU Ee i j-emb 0 nF 0 nF (dM 2) i j-emb 0 nF nF nF (dM 2) i j-emb nF nF 0 nF (dM 2) i j-emb nF nF nF nF (dM 2) i j) X X := (fact F 14) X
    have a' := a _ le_rfl; have b' := b _ le_rfl
    --> a' : At nX X 0 nF (rr (R 0));  b' : At nX X nF nF (rr (R 1))
    simp only [bil_add,bil_sub,(a _ l).b (a _ l),(b _ l).b (b _ l),a'.b a',a'.b b',b'.b a',b'.b b'] at h
    --> h : 0 ≤ bil nF nF (dM 0) (rr (R 0)) (rr (R 0)) + bil nU nU Ee (rr (R 0)) (rr (R 0)) + bil nF nF (dM 1) (rr (R 1)) (rr (R 1)) + bil nU nU Ee (rr (R 1)) (rr (R 1)) - bil nF nF (dM 2) (rr (R 0)) (rr (R 0)) - bil nF nF (dM 2) (rr (R 0)) (rr (R 1)) - bil nF nF (dM 2) (rr (R 1)) (rr (R 0)) - bil nF nF (dM 2) (rr (R 1)) (rr (R 1))
    simp only [sum_range_succ,sum_range_zero,bil,r,add_mul,mul_add,sum_add_distrib] at h ⊢; linarith
  let X := cat nF (cat nU y x) r
  have nf : nF = nU+nM := rfl
  have nx : nX = nF+nF := rfl
  have a1 : At nX X 0 nU y := ⟨by omega,fun i l => by simp [X,cat,l,show i < nF by omega]⟩
  have a2 : At nX X nF nU r := ⟨by omega,fun i l => by simp [X,cat]⟩
  have a3 : At nX X nF nF r := ⟨by omega,fun i l => by simp [X,cat]⟩
  have x1 (p) (h : p < nM) : ∑ k ∈ range nX, X k*dl k (nU+p) = x p := by rw [sdl (by omega)]; /-> ⊢ X (nU + p) = x p -/ simp [X,cat,nf,h]
  have x2 (p) (h : p < nM) : ∑ k ∈ range nX, X k*dl k (nF+nU+p) = r (nU+p) := by rw [sdl (by omega)]; /-> ⊢ X (nF + nU + p) = r (nU + p) -/ simp [X,cat,add_assoc]
  have x3 (p) (h : p < nM) : tv nX Sx X p = σ p := by
    change ∑ k ∈ range nX, X k*(pad 0 nU (fun a => dot nB (cV p) (UOv a)) k+dl k (nU+p)) = _
    --> ⊢ ∑ k ∈ range nX, X k * (pad 0 nU (fun a => dot nB (cV p) (UOv a)) k + dl k (nU + p)) = σ p
    simp only [mul_add,sum_add_distrib,a1.s,x1 p h,σ,sp (vvD p),x]; rw [add_comm]; congr 1
    --> ⊢ ∑ i ∈ range nU, y i * dot nB (cV p) (UOv i) = dot nU y fun a => S (uu a) (vv p)
    simp only [cv,bS.r bbD (uuD _),uO]; /-> ⊢ ∑ i ∈ range nU, y i * dot nB (cV p) (UOv i) = dot nU y fun a => dot nB (cV p) fun i => UOv a i -/ rfl
  have H : 0 ≤ bil nX nX (fun i j => emb 0 nU 0 nU Q0 i j+2*emb nF nU 0 nU dl i j+emb nF nF nF nF (dM 2) i j-cg nM daa Sx Sx i j-2*mt nM (fun i k => dl i (nF+nU+k)) Sx i j-2*mt nM dZ (fun i k => dl i (nU+k)) i j-tri (cg nB bGt Rh Rh) i j/0.08) X X := by rw [bGt_e]; /-> ⊢ 0 ≤ bil nX nX (fun i j => … - tri (fun i j => cg nB bGa Rh Rh i j - mt nU RY RY i j) i j / 8e-2) X X -/ exact (fact F 13) X
  have gt : bGt = fun i j => Ck kN (bb i) (bb j)-mt nU bY bY i j := by simp only [eG]; /-> ⊢ bGt = fun i j => bGa i j - mt nU bY bY i j -/ rfl
  have sy (i j) : cg nB bGt Rh Rh i j = cg nB bGt Rh Rh j i := by rw [cg_eq,cg_eq,bil_t,gt]; /-> ⊢ bil nB nB (fun i j => (fun i j => Ck kN (bb i) (bb j) - mt nU bY bY i j) j i) (Rh j) (Rh i) = bil nB nB (fun i j => Ck kN (bb i) (bb j) - mt nU bY bY i j) (Rh j) (Rh i) -/ exact bil_c fun _ _ _ _ => gsym _ _ _ _
  simp only [bil_add,bil_sub,bil_mul,bil_div,a1.b a1,a2.b a1,a3.b a3,bil_tri sy,bil_cg,bil_mt,bil_dl] at H
  --> H : 0 ≤ bil nU nU Q0 y y + 2 * dot nU r y + bil nF nF (dM 2) r r - bil nM nM daa (tv nX Sx X) (tv nX Sx X) - 2 * dot nM (tv nX (fun i k => dl i (nF + nU + k)) X) (tv nX Sx X) - 2 * dot nM (tv nX dZ X) (tv nX (fun i k => dl i (nU + k)) X) - bil nB nB bGt (tv nX Rh X) (tv nX Rh X) / 8e-2
  have N := o.gb F bbD (Y := bY) (fun i a => by rw [uO,bN.ub bbD eG]; rfl) 0.08 nB (tv nX Rh X); rw [← gt] at N
  --> N : 0 ≤ 8e-2 ^ 2 * TT w w + 2 * 8e-2 * S (lc nB bb (tv nX Rh X)) w + bil nB nB bGt (tv nX Rh X) (tv nX Rh X)
  have rh : S (lc nB bb (tv nX Rh X)) w = dot nM (tv nX dZ X) x-∑ c ∈ range 4, nz c*S (lc nB bb (tv nU (cF c) y)) w-2.35*∑ a ∈ range nU, r a*(dy a*S (uu a) w) := by
    have e (j) : tv nX Rh X j = tv nM cV (tv nX dZ X) j-∑ a ∈ range nU, y a*(∑ c ∈ range 4, nz c*cF c a j)-2.35*∑ a ∈ range nU, r a*(dy a*cU a j) := by
      rw [← a1.s,← a2.s,show tv nM cV (tv nX dZ X) j = _ from (tv_mt (A := fun j k => cV k j)).symm,tv,tv,mul_sum,← sum_sub_distrib,← sum_sub_distrib]
      --> ⊢ ∑ k ∈ range nX, X k * Rh k j = ∑ x ∈ range nX, (X x * mt nM dZ (fun j k => cV k j) x j - X x * pad 0 nU (fun a => ∑ c ∈ range 4, nz c * cF c a j) x - 2.35 * (X x * pad nF nU (fun a => dy a * cU a j) x))
      scg k h; rw [mul_left_comm,← mul_sub,← mul_sub]; /-> k : ℕ;  h : k ∈ range nX  ⊢ X k * Rh k j = X k * (mt nM dZ (fun j k => cV k j) k j - pad 0 nU … k - 2.35 * pad nF nU (fun a => dy a * cU a j) k) -/ rfl
    generalize tv nX dZ X = z at e ⊢
    --> z : Vc;  e : ∀ (j : ℕ), tv nX Rh X j = tv nM cV z j - … - …
    --> ⊢ S (lc nB bb (tv nX Rh X)) w = dot nM z x - … - …
    simp only [x,cv,uu,bS.l bbD wd,dot,e,sub_mul,sum_sub_distrib]
    simp only [tv,mul_sum,sum_mul]; congr 1; congr 1
    --> ⊢ ∑ x ∈ range nB, ∑ i ∈ range nM, z i * cV i x * S (bb x) w = ∑ x ∈ range nM, ∑ i ∈ range nB, z x * (cV x i * S (bb i) w)
    · rw [sum_comm]; /-> ⊢ ∑ y ∈ range nM, ∑ x ∈ range nB, z y * cV y x * S (bb x) w = … -/ scr
    --> ⊢ ∑ x ∈ range nB, ∑ x_1 ∈ range nU, ∑ i ∈ range 4, y x_1 * (nz i * cF i x_1 x) * S (bb x) w = ∑ x ∈ range 4, ∑ x_1 ∈ range nB, ∑ i ∈ range nU, nz x * (y i * cF x i x_1 * S (bb x_1) w)
    · rw [sum_comm_cycle]; /-> ⊢ ∑ z ∈ range 4, ∑ x ∈ range nB, ∑ y_1 ∈ range nU, y y_1 * (nz z * cF z y_1 x) * S (bb x) w = … -/ scr
    --> ⊢ ∑ x ∈ range nB, ∑ i ∈ range nU, 2.35 * (r i * (dy i * cU i x)) * S (bb x) w = ∑ x ∈ range nU, ∑ i ∈ range nB, 2.35 * (r x * (dy x * (cU x i * S (bb i) w)))
    · rw [sum_comm]; /-> ⊢ ∑ y ∈ range nU, ∑ x ∈ range nB, 2.35 * (r y * (dy y * cU y x)) * S (bb x) w = … -/ scr
  have h1 : bil nM nM daa (tv nX Sx X) (tv nX Sx X) = bil nM nM daa σ σ := by unfold bil; scg p a; scg q b; /-> p : ℕ;  a : p ∈ range nM;  q : ℕ;  b : q ∈ range nM  ⊢ tv nX Sx X p * daa p q * tv nX Sx X q = σ p * daa p q * σ q -/ rw [x3 p (mem_range.1 a),x3 q (mem_range.1 b)]
  have h2 : dot nM (tv nX (fun i k => dl i (nF+nU+k)) X) (tv nX Sx X) = dot nM (fun p => S (ww p) (R 0)) σ+dot nM (fun p => S (ww p) (R 1)) σ := by
    simp only [dot,← sum_add_distrib,r2,← add_mul]; scg p a; /-> p : ℕ;  a : p ∈ range nM  ⊢ tv nX (fun i k => dl i (nF + nU + k)) X p * tv nX Sx X p = (rr (R 0) (nU + p) + rr (R 1) (nU + p)) * σ p -/ rw [x3 p (mem_range.1 a),tv,x2 p (mem_range.1 a)]
  have h3 : dot nM (tv nX dZ X) (tv nX (fun i k => dl i (nU+k)) X) = dot nM (tv nX dZ X) x := by unfold dot; scg p a; congr 1; /-> p : ℕ;  a : p ∈ range nM  ⊢ tv nX (fun i k => dl i (nU + k)) X p = x p -/ exact x1 p (mem_range.1 a)
  have h4 : dot nU r y = dot nU y (fun a => S (uu a) (R 0))+dot nU y fun a => S (uu a) (R 1) := by
    simp only [dot,← sum_add_distrib,r]; scg a h; rw [r1 0 a h,r1 1 a h]; /-> a : ℕ;  h : a ∈ range nU  ⊢ (rr (R 0) a + rr (R 1) a) * y a = y a * rr (R 0) a + y a * rr (R 1) a -/ ring
  rw [h1,h2,h3,h4] at H; simp only [r,add_mul,sum_add_distrib] at rh
  --> H : 0 ≤ bil nU nU Q0 y y + 2 * ((dot nU y fun a => S (uu a) (R 0)) + dot nU y fun a => S (uu a) (R 1)) + bil nF nF (dM 2) r r - bil nM nM daa σ σ - 2 * (dot nM (fun p => S (ww p) (R 0)) σ + dot nM (fun p => S (ww p) (R 1)) σ) - 2 * dot nM (tv nX dZ X) x - …
  --> rh : S (lc nB bb (tv nX Rh X)) w = … - 2.35 * (∑ x ∈ range nU, rr (R 0) x * (dy x * S (uu x) w) + ∑ x ∈ range nU, rr (R 1) x * (dy x * S (uu x) w))
  simp only [sum_range_succ,sum_range_zero,QQ,B,sp (d _)] at H2 ⊢
  --> H2 : bil nF nF (dM 2) r r ≤ 0 + (bil nF nF (dM 0) (rr (R 0)) (rr (R 0)) + bil nU nU Ee (rr (R 0)) (rr (R 0))) + (bil nF nF (dM 1) (rr (R 1)) (rr (R 1)) + bil nU nU Ee (rr (R 1)) (rr (R 1)))
  --> ⊢ … ≤ hh f + 2.35 * S f f + (0 + (2 * ((S (R 0) w + dot nU y fun a => S (uu a) (R 0)) - dot nM (fun p => S (ww p) (R 0)) fun p => S (vv p) f) + (Ck kN (R 0) (R 0) / 0.115 + bil nF nF (dM 0) (rr (R 0)) (rr (R 0)))) + (2 * ((S (R 1) w + dot nU y fun a => S (uu a) (R 1)) - dot nM (fun p => S (ww p) (R 1)) fun p => S (vv p) f) + (Ck kN (R 1) (R 1) / 0.115 + bil nF nF (dM 1) (rr (R 1)) (rr (R 1)))))
  linear_combination L+H+H2+A 0+A 1+12.5*N+2*rh
end
section
open Numerics
abbrev sl (F : S2 → ℝ) (y : Space) : Space → ℝ := fun x => F (x,y)
section
variable {k F H : S2 → ℝ} (K : Ker k) (d : Dec F)
include K d
lemma kD (e : Dec H) : Dec fun y : S2 => Ck k (sl F y.1) (sl H y.2) :=
  ((d.ten e).comp1 (fun z : S2 × S2 => ((z.2.1,z.1.1),(z.2.2,z.1.2))) (by fun_prop) fun z => by simp only [Prod.norm_def]; apply le_of_eq; ac_rfl).intk K
lemma kI {g φ} (e : Dec g) (p : Pol φ) : Dec (fun y => Ck k (sl F y) g) ∧ ∫ y, φ y*Ck k (sl F y) g = Ck k (fun x => ∫ y, φ y*F (x,y)) g := by
  have a := (d.ten e).comp1 (fun z : Space × S2 => ((z.2.1,z.1),z.2.2)) (by fun_prop) fun z => by simp only [Prod.norm_def]; apply le_of_eq; /-> z : Space × S2  ⊢ max ‖z.1‖ (max ‖z.2.1‖ ‖z.2.2‖) = max (max ‖z.2.1‖ ‖z.1‖) ‖z.2.2‖ -/ ac_rfl
  --> a : Dec fun x => F ((x.2.1, x.1), x.2.2).1 * g ((x.2.1, x.1), x.2.2).2
  refine ⟨a.intk K,Eq.trans ?_ (((a.lum p.fst).fub K).trans ?_)⟩
  --> ⊢ … = ∫ (x : Space) (y : S2), φ (x, y).1 * (F (((x, y).2.1, (x, y).1), (x, y).2.2).1 * g (((x, y).2.1, (x, y).1), (x, y).2.2).2) * k y
  · simp only [Ck,← integral_const_mul,sl,mul_assoc]
  --> ⊢ ∫ (y : S2), (∫ (x : Space), φ (x, y).1 * (F (((x, y).2.1, (x, y).1), (x, y).2.2).1 * g (((x, y).2.1, (x, y).1), (x, y).2.2).2)) * k y = …
  simp only [Ck,← mul_assoc,integral_mul_const]
end
lemma Dec.dg {F : S2 → ℝ} (d : Dec F) : Dec fun y => F (y,y) := d.comp1 _ (by fun_prop) (by simp)
lemma Mps (c i j) : Mp c i j = Mp c j i := by simp only [Mp,add_comm]
def kc (c : ℕ) (z : S2) := 0.115⁻¹*kN z+bil nB nB (Mp c) (bb · z.1) (bb · z.2)
lemma Kc (c) : Ker (kc c) := (KN.mul _).add (Dec.sum fun i => .sum fun j => ((bbD i).mul (.const _)).ten (bbD j)).pol.ker
lemma bK (c) : Bl Dec (Ck (kc c)) := (Kc c).cl fun x y => by rw [kc,bil_t]; /-> ⊢ (0.115⁻¹ * kN (x, y) + bil nB nB (fun i j => Mp c j i) (fun x_1 => bb x_1 (x, y).2) fun x_1 => bb x_1 (x, y).1) = kc c (y, x) -/ simp only [kc,kN,norm_sub_rev,Mps]
lemma CCe (c) {f g} (p : Dec f) (q : Dec g) : Ck (kc c) f g = CC c f g := by
  have d (i j) : Dec fun z : S2 => (bb i z.1*f z.1)*Mp c i j*(bb j z.2*g z.2) := (((bbD i).mul p.pol).mul (.const _)).ten ((bbD j).mul q.pol)
  simp only [CC,bil,S,← integral_mul_const (Mp _ _ _),← ipm]
  --> ⊢ Ck (kc c) f g = Ck kN f g / 0.115 + ∑ x ∈ range nB, ∑ j ∈ range nB, ∫ (z : Space × Space), bb x z.1 * f z.1 * Mp c x j * (bb j z.2 * g z.2)
  simp only [← integral_finset_sum _ fun j _ => (d _ j).i]
  --> ⊢ Ck (kc c) f g = Ck kN f g / 0.115 + ∑ x ∈ range nB, ∫ (a : S2), ∑ i ∈ range nB, bb x a.1 * f a.1 * Mp c x i * (bb i a.2 * g a.2)
  rw [← integral_finset_sum _ fun i _ => (Dec.sum (d i)).i,Ck,Ck,← integral_div,← integral_add (((p.ten q).ik KN).div_const _) (Dec.sum fun i => .sum (d i)).i]
  --> ⊢ ∫ (z : Space × Space), f z.1 * g z.2 * kc c z = ∫ (a : Space × Space), f a.1 * g a.2 * kN a / 0.115 + ∑ i ∈ range nB, ∑ i_1 ∈ range nB, bb i a.1 * f a.1 * Mp c i i_1 * (bb i_1 a.2 * g a.2)
  icg z; simp only [kc,bil,mul_add,mul_sum]; /-> z : Space × Space  ⊢ f z.1 * g z.2 * (0.115⁻¹ * kN z) + ∑ x ∈ range nB, ∑ i ∈ range nB, f z.1 * g z.2 * (bb x z.1 * Mp c x i * bb i z.2) = f z.1 * g z.2 * kN z / 0.115 + ∑ i ∈ range nB, ∑ i_1 ∈ range nB, bb i z.1 * f z.1 * Mp c i i_1 * (bb i_1 z.2 * g z.2) -/ congr 1 <;> scr
lemma eap (c m) : 0 < ea c m := Real.exp_pos _
lemma ecp (c m) : 0 < ec c m := Real.exp_pos _
lemma hap (c i m) : 0 < ha c i m := add_pos (eap _ _) (bap _)
lemma fap (c i m) : 0 < fa c i m := by have := eap c m; have := ecp c m; have := hap c i m; unfold fa; /-> this✝¹ : 0 < ea c m;  this✝ : 0 < ec c m;  this : 0 < ha c i m  ⊢ 0 < ea c m + ha c i m * ec c m / (ha c i m + ec c m) -/ positivity
def ee (c m : ℕ) (z : S2) := G (ea c m) (rn c) z.1*G (ea c m) (rn c) z.2*gm (ec c m) z.1 z.2
def EE (c : ℕ) := lc nE (ee c) (eco c)
lemma eeD (c m) : Dec (ee c m) := ((Gd (eap c m) _).ten (Gd (eap c m) _)).mul (gmP (ecp c m).le)
lemma EED (c) : Dec (EE c) := .lc (eeD c) _ _
lemma EEs (c x y) : EE c (x,y) = EE c (y,x) := by simp only [EE,lc,ee,gmc _ x y]; /-> ⊢ ∑ x_1 ∈ range nE, eco c x_1 * (G (ea c x_1) (rn c) x * G (ea c x_1) (rn c) y * gm (ec c x_1) y x) = ∑ i ∈ range nE, eco c i * (G (ea c i) (rn c) y * G (ea c i) (rn c) x * gm (ec c i) y x) -/ scr
def fg (c i m : ℕ) := G (fa c i m) (fp c i m)
lemma fgD (c i m) : Dec (fg c i m) := Gd (fap _ _ _) _
def fE (c i : ℕ) := lc nE (fg c i) (fk c i)
lemma fED (c i) : Dec (fE c i) := .lc (fgD c i) _ _
lemma kkG (a P b Y) : kk a P b Y = G (a*b/(a+b)) P (pt Y) := by rw [G,nd,ddc,kk]
lemma slE (c y) : sl (EE c) y = lc nE (fun m => sl (ee c m) y) (eco c) := rfl
lemma fEe (c i y) : S (bb i) (sl (EE c) y) = fE c i y := by
  rw [slE,bS.r (fun m => (eeD c m).l y) (bbD i),dot,fE,lc]; scg m h
  --> m : ℕ;  h : m ∈ range nE  ⊢ (eco c m * S (bb i) fun x => ee c m (x, y)) = fk c i m * fg c i m y
  obtain ⟨Y,rfl⟩ := pt_s y
  --> Y : Pt  ⊢ (eco c m * S (bb i) fun x => ee c m (x, pt Y)) = fk c i m * fg c i m (pt Y)
  have a : S (bb i) (sl (ee c m) (pt Y)) = G (ea c m) (rn c) (pt Y)*(hk c i m*∫ x, G (ha c i m) (hp c i m) x*G (ec c m) Y x) := by
    refine Eq.trans ?_ (congrArg _ (GGk (hap c i m) (rn c) (bp i) _)); rw [← integral_const_mul,S]; icg x; simp only [bb,sl,ee,gm,G]; /-> x : Space  ⊢ ex (-ba i * ‖x - pt (bp i)‖ ^ 2) * (ex (-ea c m * ‖x - pt (rn c)‖ ^ 2) * ex (-ea c m * ‖pt Y - pt (rn c)‖ ^ 2) * ex (-ec c m * ‖x - pt Y‖ ^ 2)) = ex (-ea c m * ‖pt Y - pt (rn c)‖ ^ 2) * (ex (-ea c m * ‖x - pt (rn c)‖ ^ 2) * ex (-ba i * ‖x - pt (bp i)‖ ^ 2) * ex (-ec c m * ‖x - pt Y‖ ^ 2)) -/ ring
  rw [a,GGi (add_pos (hap _ _ _) (ecp _ _)),kkG]
  --> ⊢ eco c m * (G (ea c m) (rn c) (pt Y) * (hk c i m * (G (ha c i m * ec c m / (ha c i m + ec c m)) (hp c i m) (pt Y) * vol (ha c i m + ec c m)))) = fk c i m * fg c i m (pt Y)
  have b : G (ea c m) (rn c) (pt Y)*_ = _*fg c i m (pt Y) := GG (fap c i m) (rn c) (hp c i m) (pt Y)
  --> b : G (ea c m) (rn c) (pt Y) * G (ha c i m * ec c m / (ha c i m + ec c m)) (hp c i m) (pt Y) = kk (ea c m) (rn c) (ha c i m * ec c m / (ha c i m + ec c m)) (hp c i m) * fg c i m (pt Y)
  rw [show fk c i m = eco c m*hk c i m*vol (ha c i m+ec c m)*kk (ea c m) (rn c) (ha c i m*ec c m/(ha c i m+ec c m)) (hp c i m) from rfl]
  --> ⊢ … = eco c m * hk c i m * vol (ha c i m + ec c m) * kk (ea c m) (rn c) (ha c i m * ec c m / (ha c i m + ec c m)) (hp c i m) * fg c i m (pt Y)
  linear_combination eco c m*hk c i m*vol (ha c i m+ec c m)*b
lemma fEl (c n x y) : S (lc n bb x) (sl (EE c) y) = lc n (fE c) x y := by simp only [bS.l bbD ((EED c).l y)]; /-> ⊢ (dot n x fun i => S (bb i) fun x => EE c (x, y)) = lc n (fE c) x y -/ exact sum_congr rfl fun i _ => congrArg _ (fEe c i y)
lemma SFe (c i j) : S (bb j) (fE c i) = SF c i j := by rw [fE,bS.r (fgD c i) (bbD j)]; simp only [bb,fg,S_G (bap _) (fap _ _ _)]; /-> ⊢ (dot nE (fk c i) fun i_1 => nov (ba j) (fa c i i_1) (dd (bp j) (fp c i i_1))) = SF c i j -/ rfl
lemma CFe (c i j) : Ck (kc c) (fE c i) (fE c j) = CF c i j := by
  simp only [CCe c (fED _ _) (fED _ _),CC,SFe]; rw [fE,fE,bN.gr (fgD c i) (fgD c j),bil_d (A := Mp c)]; simp only [fg,N_G (fap _ _ _) (fap _ _ _)]; /-> ⊢ (bil nE nE (fun i_1 j_1 => ngam (fa c i i_1) (fa c j j_1) (dd (fp c i i_1) (fp c j j_1))) (fk c i) (fk c j) / 0.115 + dot nB (fun i_1 => SF c i i_1) fun i => dot nB (fun i => SF c j i) (Mp c i)) = CF c i j -/ rfl
lemma GEe (c m l) : ∫ y, Ck kN (sl (ee c m) y) (sl (ee c l) y) = GE c m l := by
  have a := ((eeD c m).ten (eeD c l)).comp1 (fun z : Space × S2 => ((z.2.1,z.1),(z.2.2,z.1))) (by fun_prop) fun z => by simp only [Prod.norm_def]; apply le_of_eq; /-> z : Space × S2  ⊢ max ‖z.1‖ (max ‖z.2.1‖ ‖z.2.2‖) = max (max ‖z.2.1‖ ‖z.1‖) (max ‖z.2.2‖ ‖z.1‖) -/ ac_rfl
  --> a : Dec fun x => ee c m ((x.2.1, x.1), x.2.2, x.1).1 * ee c l ((x.2.1, x.1), x.2.2, x.1).2
  refine (a.fub KN).trans ?_
  --> ⊢ ∫ (y : S2), (∫ (x : Space), ee c m (((x, y).2.1, (x, y).1), (x, y).2.2, (x, y).1).1 * ee c l (((x, y).2.1, (x, y).1), (x, y).2.2, (x, y).1).2) * kN y = GE c m l
  have := eap c m; have := eap c l; have := ecp c m; have := ecp c l
  --> this✝² : 0 < ea c m;  this✝¹ : 0 < ea c l;  this✝ : 0 < ec c m;  this : 0 < ec c l
  let p := ea c m+ea c l; let s := p+ec c m+ec c l
  have hp' : 0 < p := by positivity
  have hs : 0 < s := by positivity
  refine Eq.trans ?_ (congrArg (vol s/(2*π)*·) (p0.four (a := ea c m) (a' := p*ec c m/s) (b := ea c l) (b' := p*ec c l/s) (c := ec c m*ec c l/s) (by positivity) (by positivity) (by positivity) (rn c) (rn c) (rn c) (rn c)))
  --> ⊢ … = vol s / (2 * π) * ∫ (z : S2), G (ea c m) (rn c) z.1 * G (p * ec c m / s) (rn c) z.1 * (G (ea c l) (rn c) z.2 * G (p * ec c l / s) (rn c) z.2) * gm (ec c m * ec c l / s) z.1 z.2 * ‖z.1 - z.2‖⁻¹
  rw [← integral_const_mul]; icg z; obtain ⟨x,x'⟩ := z; obtain ⟨X,rfl⟩ := pt_s x; obtain ⟨X',rfl⟩ := pt_s x'
  --> X X' : Pt
  --> ⊢ (∫ (x : Space), ee c m ((pt X, pt X').1, x) * ee c l ((pt X, pt X').2, x)) * kN (pt X, pt X') = vol s / (2 * π) * (G (ea c m) (rn c) (pt X, pt X').1 * G (p * ec c m / s) (rn c) (pt X, pt X').1 * (G (ea c l) (rn c) (pt X, pt X').2 * G (p * ec c l / s) (rn c) (pt X, pt X').2) * gm (ec c m * ec c l / s) (pt X, pt X').1 (pt X, pt X').2 * ‖(pt X, pt X').1 - (pt X, pt X').2‖⁻¹)
  have e (y) : ee c m (pt X,y)*ee c l (pt X',y) = G (ea c m) (rn c) (pt X)*G (p*ec c m/s) (rn c) (pt X)*(G (ea c l) (rn c) (pt X')*G (p*ec c l/s) (rn c) (pt X'))*gm (ec c m*ec c l/s) (pt X) (pt X')*G s (fun k => (p*rn c k+ec c m*X k+ec c l*X' k)/s) y := by
    obtain ⟨Y,rfl⟩ := pt_s y; simp only [ee,G,gm,nd,← Real.exp_add,dd,mul_sum,← sum_add_distrib]; congr 1; scg k h; field_simp; simp only [s,p]; /-> Y : Pt;  k : ℕ;  h : k ∈ range 3  ⊢ (long) -/ ring
  simp only [e,integral_const_mul,Gi hs,kN]; /-> ⊢ G (ea c m) (rn c) (pt X) * G (p * ec c m / s) (rn c) (pt X) * (G (ea c l) (rn c) (pt X') * G (p * ec c l / s) (rn c) (pt X')) * gm (ec c m * ec c l / s) (pt X) (pt X') * vol s * ((2 * π)⁻¹ * ‖pt X - pt X'‖⁻¹) = vol s / (2 * π) * (G (ea c m) (rn c) (pt X) * G (p * ec c m / s) (rn c) (pt X) * (G (ea c l) (rn c) (pt X') * G (p * ec c l / s) (rn c) (pt X')) * gm (ec c m * ec c l / s) (pt X) (pt X') * ‖pt X - pt X'‖⁻¹) -/ ring
def fu (c p : ℕ) := lc nP (fE c) (cT p)
lemma fuD (c p) : Dec (fu c p) := .lc (fED c) _ _
def RR (c : ℕ) (z : S2) := (EE c z+∑ p ∈ range nM, fu c p z.1*vv p z.2)/2
lemma RRD (c) : Dec (RR c) := ((EED c).add (.sum fun p => (fuD c p).ten (vvD p))).div _
def Rq (c : ℕ) (z : S2) := RR c z-∑ p ∈ range nM, vv p z.1*S (ww p) (sl (RR c) z.2)
lemma RqD (c) : Dec (Rq c) := (RRD c).sub (.sum fun p => (vvD p).ten ((RRD c).sw.lum (wwD p).pol.snd).int)
def ka (c : ℕ) (y : S2) := Ck (kc c) (sl (RR c) y.1) (sl (RR c) y.2)
lemma kaD (c) : Dec (ka c) := kD (Kc c) (RRD c) (RRD c)
lemma vvO (F : Facts) : ∀ i < nM, ∀ j < nM, S (vv i) (vv j) = dl i j :=
  orbO (P := bp) (C := bC) (N := nP) bap nM bC0 bS0 bGs rfl (fun _ => rfl) (fun i m => by rw [bGs]; rfl) (fact F 9)
lemma slR (c y) : sl (RR c) y = fun x => (sl (EE c) y x+1*lc nM (fu c) (vv · y) x)/2 := by ext; /-> ⊢ sl (RR c) y x✝ = (sl (EE c) y x✝ + 1 * lc nM (fu c) (fun x => vv x y) x✝) / 2 -/ simp only [sl,RR,lc,mul_comm,one_mul,mul_one]
lemma ka_d (F : Facts) (c) : ∫ y, ka c (y,y) = cost c := by
  have K := Kc c; have v := vvD; have fd := fED c
  --> K : Ker (kc c);  v : ∀ (i : ℕ), Dec (vv i);  fd : ∀ (i : ℕ), Dec (fE c i)
  have d1 := (kD K (EED c) (EED c)).dg
  --> d1 : Dec fun y => Ck (kc c) (sl (EE c) (y, y).1) (sl (EE c) (y, y).2)
  have d2 (p) := (kI K (EED c) (fuD c p) (v p).pol).1
  --> d2 : ∀ (p : ℕ), Dec fun y => Ck (kc c) (sl (EE c) y) (fu c p)
  have a (y) : ka c (y,y) = (Ck (kc c) (sl (EE c) y) (sl (EE c) y)+∑ p ∈ range nM, (2*(vv p y*Ck (kc c) (sl (EE c) y) (fu c p))+∑ q ∈ range nM, Ck (kc c) (fu c p) (fu c q)*(vv q y*vv p y)))/4 := by
    have h (f : Space → ℝ) : Ck (kc c) (fun x => f x/2) (fun x => f x/2) = Ck (kc c) f f/4 := by unfold Ck; rw [← integral_div]; icg z; /-> z : Space × Space  ⊢ f z.1 / 2 * (f z.2 / 2) * kc c z = f z.1 * f z.2 * kc c z / 4 -/ ring
    rw [ka,slR,h,(bK c).sq 1 ((EED c).l y) (.lc (fuD c) _ _),(bK c).gr (fuD c) (fuD c),(bK c).r (fuD c) ((EED c).l y),sum_add_distrib,add_assoc]
    simp only [dot,bil,mul_sum,one_pow,one_mul,mul_one]; congr 3; /-> ⊢ ∑ x ∈ range nM, ∑ x_1 ∈ range nM, vv x y * Ck (kc c) (fu c x) (fu c x_1) * vv x_1 y = ∑ x ∈ range nM, ∑ q ∈ range nM, Ck (kc c) (fu c x) (fu c q) * (vv q y * vv x y) -/ scr
  have b : ∫ y, Ck (kc c) (sl (EE c) y) (sl (EE c) y) = bil nE nE (GE c) (eco c) (eco c)/0.115+bil nB nB (MF c) (fun _ => 1) fun _ => 1 := by
    have e (y) : Ck (kc c) (sl (EE c) y) (sl (EE c) y) = bil nE nE (fun m l => Ck kN (sl (ee c m) y) (sl (ee c l) y)) (eco c) (eco c)/0.115+bil nB nB (fun i j => Mp c i j*(fE c i y*fE c j y)) (fun _ => 1) fun _ => 1 := by
      rw [CCe c ((EED c).l y) ((EED c).l y),CC,← bN.gr (fun m => (eeD c m).l y) fun m => (eeD c m).l y]; congr 1; simp only [← fEe,bil]; /-> ⊢ (∑ x ∈ range nB, ∑ x_1 ∈ range nB, (S (bb x) fun x => EE c (x, y)) * Mp c x x_1 * S (bb x_1) fun x => EE c (x, y)) = ∑ x ∈ range nB, ∑ x_1 ∈ range nB, 1 * (Mp c x x_1 * (S (bb x) (sl (EE c) y) * S (bb x_1) (sl (EE c) y))) * 1 -/ scr
    --> e : ∀ (y : Space), Ck (kc c) (sl (EE c) y) (sl (EE c) y) = bil nE nE (fun m l => Ck kN (sl (ee c m) y) (sl (ee c l) y)) (eco c) (eco c) / 0.115 + bil nB nB (fun i j => Mp c i j * (fE c i y * fE c j y)) (fun x => 1) fun x => 1
    have d (m l) : Dec fun y => Ck kN (sl (ee c m) y) (sl (ee c l) y) := (kD KN (eeD c m) (eeD c l)).dg
    simp only [e]; rw [integral_add (by unfold bil; dec) (by unfold bil; dec),integral_div,ibil fun m l => (d m l).i,ibil fun _ _ => by dec]
    --> ⊢ (bil nE nE (fun i j => ∫ (z : Space), Ck kN (sl (ee c i) z) (sl (ee c j) z)) (eco c) (eco c) / 0.115 + bil nB nB (fun i j => ∫ (z : Space), Mp c i j * (fE c i z * fE c j z)) (fun x => 1) fun x => 1) = …
    simp only [GEe,integral_const_mul]; congr 1
    --> ⊢ (bil nB nB (fun i j => Mp c i j * ∫ (a : Space), fE c i a * fE c j a) (fun x => 1) fun x => 1) = …
    refine (bil_tri (A := fun i j => Mp c i j*S (fE c i) (fE c j)) fun i j => by rw [Mps,bS.s]).symm.trans ?_
    --> ⊢ (bil nB nB (tri fun i j => Mp c i j * S (fE c i) (fE c j)) (fun x => 1) fun x => 1) = …
    simp only [fE,bS.gr (fgD c _) (fgD c _)]; simp only [fg,S_G (fap _ _ _) (fap _ _ _)]; /-> ⊢ (bil nB nB (tri fun i j => Mp c i j * bil nE nE (fun i_1 j_1 => nov (fa c i i_1) (fa c j j_1) (dd (fp c i i_1) (fp c j j_1))) (fk c i) (fk c j)) (fun x => 1) fun x => 1) = … -/ rfl
  --> b : ∫ (y : Space), Ck (kc c) (sl (EE c) y) (sl (EE c) y) = bil nE nE (GE c) (eco c) (eco c) / 0.115 + bil nB nB (MF c) (fun x => 1) fun x => 1
  dsimp only at d1
  --> d1 : Dec fun y => Ck (kc c) (sl (EE c) y) (sl (EE c) y)
  simp only [a]; rw [integral_div,integral_add d1.i (by dec),b,integral_finset_sum _ fun _ _ => by dec]
  --> ⊢ ((bil nE nE (GE c) (eco c) (eco c) / 0.115 + bil nB nB (MF c) (fun x => 1) fun x => 1) + ∑ i ∈ range nM, ∫ (a : Space), 2 * (vv i a * Ck (kc c) (sl (EE c) a) (fu c i)) + ∑ q ∈ range nM, Ck (kc c) (fu c i) (fu c q) * (vv q a * vv i a)) / 4 = cost c
  refine congrArg (·/(4:ℝ)) (congrArg₂ (·+·) rfl (sum_congr rfl fun p h => ?_)); rw [mem_range] at h
  --> p : ℕ;  h : p < nM
  --> ⊢ ∫ (a : Space), 2 * (vv p a * Ck (kc c) (sl (EE c) a) (fu c p)) + ∑ q ∈ range nM, Ck (kc c) (fu c p) (fu c q) * (vv q a * vv p a) = 2 * ∑ i ∈ range nP, ∑ j ∈ range nP, bC p i * CF c i j * cT p j + ∑ i ∈ range nP, ∑ j ∈ range nP, cT p i * CF c i j * cT p j
  have e (x) : ∫ y, vv p y*EE c (x,y) = lc nP (fE c) (bC p) x := by simp only [EEs c x]; /-> ⊢ ∫ (y : Space), vv p y * EE c (y, x) = lc nP (fE c) (bC p) x -/ exact fEl _ _ _ _
  rw [integral_add (by dec) (by dec),integral_const_mul,(kI K (EED c) (fuD c p) (v p).pol).2,isum fun _ => by dec,sum_congr rfl fun q k => by rw [← S,vvO F q (mem_range.1 k) p h],sdl h,funext e]
  --> ⊢ 2 * Ck (kc c) (lc nP (fE c) (bC p)) (fu c p) + Ck (kc c) (fu c p) (fu c p) = …
  simp only [fu,(bK c).gr fd fd,CFe]; /-> ⊢ 2 * bil nP nP (fun i j => CF c i j) (bC p) (cT p) + bil nP nP (fun i j => CF c i j) (cT p) (cT p) = … -/ rfl
lemma ka_p (F : Facts) {c} (h : c < 2) {φ} (p : Pol φ) : 0 ≤ ∫ y, φ y*∫ z, φ z*ka c (y,z) := by
  have d : Dec fun x => ∫ y, φ y*RR c (x,y) := ((RRD c).lum p.snd).int
  have e (y) : ∫ z, φ z*ka c (y,z) = Ck (kc c) (sl (RR c) y) fun x => ∫ y, φ y*RR c (x,y) := by
    simp only [ka,(bK c).s (sl _ y)]; /-> ⊢ ∫ (z : Space), φ z * Ck (kc c) (sl (RR c) z) (sl (RR c) y) = Ck (kc c) (fun x => ∫ (y : Space), φ y * RR c (x, y)) (sl (RR c) y) -/ exact (kI (Kc c) (RRD c) ((RRD c).l y) p).2
  simp only [e]; rw [(kI (Kc c) (RRD c) d p).2,CCe c d d]
  --> ⊢ 0 ≤ CC c (fun x => ∫ (y : Space), φ y * RR c (x, y)) fun x => ∫ (y : Space), φ y * RR c (x, y)
  generalize (fun x => ∫ y, φ y*RR c (x,y)) = g at d
  --> g : Space → ℝ;  d : Dec g  ⊢ 0 ≤ CC c g g
  have := one F bT.z (fun i => if i = c then g else fun _ => 0) fun i => by split_ifs; /-> i : ℕ;  h✝ : i = c  ⊢ Dec g -/ exacts [d,.zero]
  --> this : (bil nM nM daa (fun p => S (vv p) fun x => 0) fun p => S (vv p) fun x => 0) ≤ ((hh fun x => 0) + 2.35 * S (fun x => 0) fun x => 0) + ∑ c_1 ∈ range 2, ((2 * QQ (if c_1 = c then g else fun x => 0) fun x => 0) + CC c_1 (if c_1 = c then g else fun x => 0) (if c_1 = c then g else fun x => 0))
  have z (c) : CC c (fun _ => 0) (fun _ => 0) = 0 := by simp [CC,Ck,S,bil]
  --> z : ∀ (c : ℕ), (CC c (fun x => 0) fun x => 0) = 0
  interval_cases c <;> simpa [sum_range_succ,z,hh,QQ,TT,dv,Wk,S,bil,dot] using this
lemma one' (F : Facts) {f} (s : Sm f) {ι : Type} (J : Finset ι) (y : ι → Space) (z : ℕ → ι → ℝ) :
    bil nM nM daa (fun p => S (vv p) f) (fun p => S (vv p) f) ≤ hh f+2.35*S f f+∑ c ∈ range 2, ∑ j ∈ J, z c j*(2*S (sl (Rq c) (y j)) f+∑ k ∈ J, z c k*ka c (y k,y j)) := by
  have d (c j) : Dec (sl (RR c) (y j)) := (RRD c).l _
  have a (c) := bS.su (d c) J (z c); have b (c) := ((bK c).su (d c) J (z c)).2
  --> a : ∀ (c : ℕ), (Dec fun x => ∑ i ∈ J, z c i * sl (RR c) (y i) x) ∧ ∀ (g : Space → ℝ), Dec g → S (fun x => ∑ i ∈ J, z c i * sl (RR c) (y i) x) g = ∑ i ∈ J, z c i * S (sl (RR c) (y i)) g
  --> b : ∀ (c : ℕ) (g : Space → ℝ), Dec g → Ck (kc c) (fun x => ∑ i ∈ J, z c i * sl (RR c) (y i) x) g = ∑ i ∈ J, z c i * Ck (kc c) (sl (RR c) (y i)) g
  refine (one F s _ fun c => (a c).1).trans_eq ?_; congr 1; scg c h
  --> c : ℕ;  h : c ∈ range 2
  --> ⊢ (2 * QQ (fun x => ∑ i ∈ J, z c i * sl (RR c) (y i) x) f + CC c (fun x => ∑ i ∈ J, z c i * sl (RR c) (y i) x) fun x => ∑ i ∈ J, z c i * sl (RR c) (y i) x) = …
  have q (j) : S (sl (Rq c) (y j)) f = S (sl (RR c) (y j)) f+ -1*dot nM (fun p => S (sl (RR c) (y j)) (ww p)) fun p => S (vv p) f := by
    rw [← bS.l vvD s.d,← bS.a _ (d c j) (.lc vvD _ _) s.d]; congr 1; ext x; simp only [bS.s _ (ww _),lc,mul_comm (S _ _),neg_one_mul]; /-> x : Space  ⊢ sl (Rq c) (y j) x = sl (RR c) (y j) x + -∑ x_1 ∈ range nM, vv x_1 x * S (ww x_1) (sl (RR c) (y j)) -/ rfl
  rw [← CCe c (a c).1 (a c).1,b c _ (a c).1,QQ,(a c).2 _ s.d]
  --> ⊢ (2 * (∑ i ∈ J, z c i * S (sl (RR c) (y i)) f - dot nM (fun p => S (ww p) …) fun p => S (vv p) f) + ∑ i ∈ J, z c i * Ck (kc c) (sl (RR c) (y i)) fun x => ∑ i ∈ J, z c i * sl (RR c) (y i) x) = …
  simp only [bS.s (ww _),(a c).2 _ (wwD _),dot,sum_mul]; rw [sum_comm,← sum_sub_distrib,mul_sum,← sum_add_distrib]; scg j h
  --> j : ι;  h : j ∈ J
  --> ⊢ (2 * (z c j * S (sl (RR c) (y j)) f - ∑ x ∈ range nM, z c j * S (sl (RR c) (y j)) (ww x) * S (vv x) f) + z c j * Ck (kc c) (sl (RR c) (y j)) …) = …
  rw [q,(bK c).s,b c _ (d c j)]; simp only [ka,dot,mul_assoc,← mul_sum]; /-> ⊢ 2 * (z c j * S (sl (RR c) (y j)) f - z c j * ∑ i ∈ range nM, S (sl (RR c) (y j)) (ww i) * S (vv i) f) + z c j * ∑ i ∈ J, z c i * Ck (kc c) (sl (RR c) (y i)) (sl (RR c) (y j)) = z c j * (2 * (S (sl (RR c) (y j)) f + -1 * ∑ x ∈ range nM, S (sl (RR c) (y j)) (ww x) * S (vv x) f) + ∑ k ∈ J, z c k * Ck (kc c) (sl (RR c) (y k)) (sl (RR c) (y j))) -/ ring
lemma sK (M) (f : Vc) : ∑ k ∈ range (M*M), f k = s2 M fun p q => f (p*M+q) := by
  suffices ∀ n, ∑ k ∈ range (n*M), f k = ∑ p ∈ range n, ∑ q ∈ range M, f (p*M+q) from this M
  intro n; induction n with
  --> ⊢ ∑ k ∈ range (0 * M), f k = ∑ p ∈ range 0, ∑ q ∈ range M, f (p * M + q)
  | zero => simp
  --> n : ℕ;  h : ∑ k ∈ range (n * M), f k = ∑ p ∈ range n, ∑ q ∈ range M, f (p * M + q)
  --> ⊢ ∑ k ∈ range ((n + 1) * M), f k = ∑ p ∈ range (n + 1), ∑ q ∈ range M, f (p * M + q)
  | succ n h => rw [Nat.succ_mul,sum_range_add,h,sum_range_succ]
lemma kdiv {q M} (h : q ∈ range M) (p) : (p*M+q)/M = p := by rw [mem_range] at h; rw [add_comm,Nat.add_mul_div_right _ _ (by omega),Nat.div_eq_of_lt h,zero_add]
lemma kmod {q M} (h : q ∈ range M) (p) : (p*M+q)%M = q := Nat.mul_add_mod_of_lt (mem_range.1 h)
def v2 (p q : ℕ) (z : S2) := vv p z.1*vv q z.2
def ek (k : ℕ) := v2 (k/nM) (k%nM)
lemma ekD (k) : Dec (ek k) := (vvD _).ten (vvD _)
lemma Rq_s (c) : EE c = fun z => (Rq c z+1*Rq c (z.2,z.1))+1*lc nK ek (PP c) z := by
  have a (p q) : S (ww p) (fu c q) = P0 c p q := by simp only [ww,fu,bS.gr bbD (fED c),SFe]; /-> ⊢ bil nP nP (fun i j => SF c j i) (cT p) (cT q) = P0 c p q -/ rfl
  have b (p y) : S (ww p) (sl (RR c) y) = (fu c p y+∑ q ∈ range nM, vv q y*P0 c p q)/2 := by
    rw [slR,S]; simp only [← mul_div_assoc,integral_div]; rw [← S,bS.ar 1 ((EED c).l y) (.lc (fuD c) _ _) (wwD p),bS.r (fuD c) (wwD p),one_mul]; simp only [a]; congr 2; /-> ⊢ (S (ww p) fun x => EE c (x, y)) = fu c p y -/ exact fEl _ _ _ _
  ext ⟨x,y⟩
  --> x y : Space  ⊢ EE c (x, y) = Rq c (x, y) + 1 * Rq c ((x, y).2, (x, y).1) + 1 * lc nK ek (PP c) (x, y)
  have e : lc nK ek (PP c) (x,y) = (∑ p ∈ range nM, vv p x*∑ q ∈ range nM, vv q y*P0 c p q+∑ p ∈ range nM, vv p y*∑ q ∈ range nM, vv q x*P0 c p q)/2 := by
    simp only [lc,nK,sK,s2,mul_sum]; nth_rw 3 [sum_comm]; simp only [← sum_add_distrib,sum_div]; scg p h; scg q k; simp only [PP,ek,v2,kdiv k,kmod k]; /-> p : ℕ;  h : p ∈ range nM;  q : ℕ;  k : q ∈ range nM  ⊢ (P0 c p q + P0 c q p) / 2 * (vv p x * vv q y) = (vv p x * (vv q y * P0 c p q) + vv q y * (vv p x * P0 c q p)) / 2 -/ ring
  simp only [Rq,b,e]; simp only [RR,EEs c y x,← mul_div_assoc,← sum_div,mul_add,sum_add_distrib,mul_comm (fu _ _ _)]; ring
def r12 (z : S2) := ‖z.1-z.2‖
lemma bR2 : Bl Dec (Wk r12) := (Ker.two (k := fun r => r) p1.K).bl
lemma Rre (F : Facts) (i j) : Wk r12 (ek i) (ek j) = Rr i j := by
  refine Eq.trans ?_ (eri (P := bp) (C := bC) (N := nP) p1 bap (fun i h => (fact F 0) i (by omega)) (i/nM) (j/nM) (i%nM) (j%nM))
  --> ⊢ Wk r12 (ek i) (ek j) = Ck (fun z => ‖z.1 - z.2‖) (fun x => orbs ba bp bC nP (i / nM) x * orbs ba bp bC nP (j / nM) x) fun x => orbs ba bp bC nP (i % nM) x * orbs ba bp bC nP (j % nM) x
  unfold Wk Ck; icg z; /-> z : S2  ⊢ ek i z * ek j z * r12 z = orbs ba bp bC nP (i / nM) z.1 * orbs ba bp bC nP (j / nM) z.1 * (orbs ba bp bC nP (i % nM) z.2 * orbs ba bp bC nP (j % nM) z.2) * ‖z.1 - z.2‖ -/ exact congrArg (·*_) (mul_mul_mul_comm _ _ _ _)
lemma RVe (c k) : Wk r12 (EE c) (ek k) = RV c k := by
  have d (i j) := (bbD i).ten (bbD j)
  --> d : ∀ (i j : ℕ), Dec fun z => bb i z.1 * bb j z.2
  have a (i j) : Wk r12 (EE c) (fun z => bb i z.1*bb j z.2) = R0 c i j := by
    rw [EE,bR2.l (eeD c) (d i j),dot,R0]; scg m h; congr 1
    --> m : ℕ;  h : m ∈ range nE
    --> ⊢ (Wk r12 (ee c m) fun z => bb i z.1 * bb j z.2) = hk c i m * hk c j m * ii1 (ha c i m) (ha c j m) (ec c m) (∑ kx ∈ range 3, (hp c i m kx - hp c j m kx) ^ 2)
    refine Eq.trans ?_ (p1.four (hap c i m) (hap c j m) (ecp c m).le (rn c) (bp i) (rn c) (bp j)); unfold Wk; icg z; simp only [ee,bb,r12]; /-> z : S2  ⊢ G (ea c m) (rn c) z.1 * G (ea c m) (rn c) z.2 * gm (ec c m) z.1 z.2 * (G (ba i) (bp i) z.1 * G (ba j) (bp j) z.2) * ‖z.1 - z.2‖ = G (ea c m) (rn c) z.1 * G (ba i) (bp i) z.1 * (G (ea c m) (rn c) z.2 * G (ba j) (bp j) z.2) * gm (ec c m) z.1 z.2 * ‖z.1 - z.2‖ -/ ring
  have e : ek k = lc nP (fun i => lc nP (fun j z => bb i z.1*bb j z.2) (bC (k%nM))) (bC (k/nM)) := by
    ext z; simp only [ek,v2,vv,lc]; rw [sum_mul]; simp only [mul_sum]; /-> z : S2  ⊢ ∑ x ∈ range nP, ∑ i ∈ range nP, bC (k / nM) x * bb x z.1 * (bC (k % nM) i * bb i z.2) = ∑ x ∈ range nP, ∑ i ∈ range nP, bC (k / nM) x * (bC (k % nM) i * (bb x z.1 * bb i z.2)) -/ scr
  rw [e,bR2.r (fun i => .lc (d i) _ _) (EED c)]; simp only [bR2.r (d _) (EED c),a,dot,RV,mul_sum]; /-> ⊢ ∑ x ∈ range nP, ∑ i ∈ range nP, bC (k / nM) x * (bC (k % nM) i * R0 c x i) = ∑ i ∈ range nP, ∑ j ∈ range nP, bC (k / nM) i * R0 c i j * bC (k % nM) j -/ scr
lemma REe (c d) : Wk r12 (EE c) (EE d) = REE c d := by
  rw [EE,EE,bR2.gr (eeD c) (eeD d)]; refine bil_c fun i _ j _ => ?_
  --> i : ℕ;  x✝¹ : i < nE;  j : ℕ;  x✝ : j < nE
  --> ⊢ Wk r12 (ee c i) (ee d j) = nkk (ea c i) (ea d j) (∑ kx ∈ range 3, (rn c kx - rn d kx) ^ 2) * nkk (ea c i) (ea d j) (∑ kx ∈ range 3, (rn c kx - rn d kx) ^ 2) * ii1 (ea c i + ea d j) (ea c i + ea d j) (ec c i + ec d j) (∑ kx ∈ range 3, ((ea c i * rn c kx + ea d j * rn d kx) / (ea c i + ea d j) - (ea c i * rn c kx + ea d j * rn d kx) / (ea c i + ea d j)) ^ 2)
  have p := add_pos (eap c i) (eap d j)
  --> p : 0 < ea c i + ea d j
  refine Eq.trans ?_ (p1.four p p (add_pos (ecp c i) (ecp d j)).le (rn c) (rn d) (rn c) (rn d)); unfold Wk; icg z; simp only [ee,r12,gm,neg_add,add_mul,Real.exp_add]; /-> z : S2  ⊢ G (ea c i) (rn c) z.1 * G (ea c i) (rn c) z.2 * ex (-ec c i * ‖z.1 - z.2‖ ^ 2) * (G (ea d j) (rn d) z.1 * G (ea d j) (rn d) z.2 * ex (-ec d j * ‖z.1 - z.2‖ ^ 2)) * ‖z.1 - z.2‖ = G (ea c i) (rn c) z.1 * G (ea d j) (rn d) z.1 * (G (ea c i) (rn c) z.2 * G (ea d j) (rn d) z.2) * (ex (-ec c i * ‖z.1 - z.2‖ ^ 2) * ex (-ec d j * ‖z.1 - z.2‖ ^ 2)) * ‖z.1 - z.2‖ -/ ring
def spm (a b : ℕ → ℕ) (s : Vc) : Mt := fun i k => dl k (a i)+s i*dl k (b i)
lemma spc {a b : ℕ → ℕ} {s A n i j} (p : a i < n) (q : b i < n) (r : a j < n) (t : b j < n) :
    cg n A (spm a b s) (spm a b s) i j = A (a i) (a j)+s j*A (a i) (b j)+s i*(A (b i) (a j)+s j*A (b i) (b j)) := by
  simp [cg,mt,spm,dl,add_mul,sum_add_distrib,p,q,r,t]
lemma wrb (F : Facts) (φ : Vc) : ∃ z, bil nK nK Wr φ φ ≤ 2*dot nK z φ-bil nK nK Rr z z := by
  have f1 := fact F 15; have f2 := fact F 16
  --> f1 : ∀ i < nK, ra0 i < nK ∧ ra1 i < nK ∧ ca0 i < nK ∧ ca1 i < nK ∧ blo i + bsz i ≤ nK
  --> f2 : ∀ i < nK, ∀ j < nK, ndl j (ra0 i) + ras i * ndl j (ra1 i) = ndl i (ca0 j) + cas j * ndl i (ca1 j) ∧ if blo i = blo j then blo i ≤ j ∧ j < blo i + bsz i else j < blo i ∨ blo i + bsz i ≤ j
  let l := tv nK (spm ca0 ca1 cas) φ
  have m (B : Mt) (h : ∀ i j, blo i ≠ blo j → B i j = 0) (i) (a : i < nK) (j) : mt nK Xb B i j = if blo i = blo j then ∑ k ∈ range (bsz i), Xb i (blo i+k)*B j (blo i+k) else 0 := by
    split_ifs with e
    --> e : blo i = blo j  ⊢ mt nK Xb B i j = ∑ k ∈ range (bsz i), Xb i (blo i + k) * B j (blo i + k)
    · have := spad (f1 i a).2.2.2.2 (fun k => Xb i k*B j k) fun _ => 1
      --> this : ∑ k ∈ range nK, Xb i k * B j k * pad (blo i) (bsz i) (fun x => 1) k = ∑ i_1 ∈ range (bsz i), Xb i (blo i + i_1) * B j (blo i + i_1) * 1
      simp only [mul_one] at this; rw [← this,mt]; scg k b; have t := (f2 i a k (mem_range.1 b)).2
      --> this : … = ∑ x ∈ range (bsz i), Xb i (blo i + x) * B j (blo i + x);  k : ℕ;  b : k ∈ range nK
      --> t : if blo i = blo k then blo i ≤ k ∧ k < blo i + bsz i else k < blo i ∨ blo i + bsz i ≤ k
      --> ⊢ Xb i k * B j k = Xb i k * B j k * pad (blo i) (bsz i) (fun x => 1) k
      by_cases e : blo i = blo k
      --> e : blo i = blo k
      · rw [if_pos e] at t; /-> t : blo i ≤ k ∧ k < blo i + bsz i -/ simp [pad,t]
      --> e : ¬blo i = blo k
      simp [Xb,e]
    --> e : ¬blo i = blo j  ⊢ mt nK Xb B i j = 0
    refine sum_eq_zero fun k _ => ?_
    --> k : ℕ;  x✝ : k ∈ range nK  ⊢ Xb i k * B j k = 0
    by_cases q : blo i = blo k; rw [h j k (by omega),mul_zero]; /-> q : ¬blo i = blo k -/ simp [Xb,q]
  have a : bil nK nK Wr φ φ = bil nK nK (fun i j => 2*Xb i j-cg nK Rb Xb Xb i j) l l := by
    trans bil nK nK Wa l l
    --> ⊢ bil nK nK Wr φ φ = bil nK nK Wa l l
    · rw [← bil_cg]; /-> ⊢ bil nK nK Wr φ φ = bil nK nK (cg nK Wa (spm ca0 ca1 cas) (spm ca0 ca1 cas)) φ φ -/ exact bil_c fun i a j b => (spc (f1 i a).2.2.1 (f1 i a).2.2.2.1 (f1 j b).2.2.1 (f1 j b).2.2.2.1).symm
    --> ⊢ bil nK nK Wa l l = bil nK nK (fun i j => 2 * Xb i j - cg nK Rb Xb Xb i j) l l
    refine bil_c fun i a j b => ?_
    --> i : ℕ;  a : i < nK;  j : ℕ;  b : j < nK  ⊢ Wa i j = 2 * Xb i j - cg nK Rb Xb Xb i j
    rw [Wa,← m XR (fun _ _ h => if_neg h) i a,cg,mt,mt]; simp only [m Rb (fun _ _ h => if_neg h) j b]; /-> ⊢ 2 * Xb i j - ∑ k ∈ range nK, Xb i k * XR j k = 2 * Xb i j - ∑ x ∈ range nK, Xb i x * if blo j = blo x then ∑ k ∈ range (bsz j), Xb j (blo j + k) * Rb x (blo j + k) else 0 -/ rfl
  rw [a,bil_sub,bil_mul,bil_cg,bil_tv]; generalize tv nK Xb l = y
  --> y : Vc  ⊢ ∃ z, 2 * dot nK y l - bil nK nK Rb y y ≤ 2 * dot nK z φ - bil nK nK Rr z z
  refine ⟨tv nK (spm ra0 ra1 ras) y,?_⟩
  --> ⊢ 2 * dot nK y l - bil nK nK Rb y y ≤ 2 * dot nK (tv nK (spm ra0 ra1 ras) y) φ - bil nK nK Rr (tv nK (spm ra0 ra1 ras) y) (tv nK (spm ra0 ra1 ras) y)
  have b : dot nK (tv nK (spm ra0 ra1 ras) y) φ = dot nK y l := by
    rw [dotc (y := l),← bil_tv,← bil_tv,bil_t]; /-> ⊢ bil nK nK (fun i j => spm ra0 ra1 ras j i) φ y = bil nK nK (spm ca0 ca1 cas) φ y -/ exact bil_c fun i a j b => (f2 j b i a).1
  have c : bil nK nK (cg nK Rr (spm ra0 ra1 ras) (spm ra0 ra1 ras)) y y = bil nK nK Ra y y := bil_c fun i a j b => spc (f1 i a).1 (f1 i a).2.1 (f1 j b).1 (f1 j b).2.1
  have d : bil nK nK (fun i j => Ra i j+nK*eps*dl i j-Rb i j) y y ≤ ∑ i ∈ range nK, ∑ j ∈ range nK, eps/2*(y i*y i+y j*y j) := sum_le_sum fun i a => sum_le_sum fun j b => by
    --> i : ℕ;  a : i ∈ range nK;  j : ℕ;  b : j ∈ range nK
    --> ⊢ y i * (fun i j => Ra i j + ↑nK * eps * dl i j - Rb i j) i j * y j ≤ eps / 2 * (y i * y i + y j * y j)
    have := abs_le.1 ((fact F 17) i (mem_range.1 a) j (mem_range.1 b)); rw [ndle] at this
    --> this : -eps ≤ Ra i j + ↑nK * eps * dl i j - Rb i j ∧ Ra i j + ↑nK * eps * dl i j - Rb i j ≤ eps
    nlinarith [mul_nonneg (sub_nonneg.2 this.1) (sq_nonneg (y i-y j)),mul_nonneg (sub_nonneg.2 this.2) (sq_nonneg (y i+y j))]
  rw [bil_sub,bil_add,bil_mul,bil_dl] at d
  --> d : bil nK nK Ra y y + ↑nK * eps * dot nK y y - bil nK nK Rb y y ≤ …
  simp only [dot,← sq] at d
  --> d : bil nK nK Ra y y + ↑nK * eps * ∑ x ∈ range nK, y x ^ 2 - bil nK nK Rb y y ≤ ∑ x ∈ range nK, ∑ x_1 ∈ range nK, eps / 2 * (y x ^ 2 + y x_1 ^ 2)
  simp only [← mul_sum,sum_add_distrib,sum_const,card_range,nsmul_eq_mul] at d
  --> d : … ≤ eps / 2 * (↑nK * ∑ x ∈ range nK, y x ^ 2 + ↑nK * ∑ x ∈ range nK, y x ^ 2)
  rw [b,← bil_cg (C := spm _ _ _),c]; /-> ⊢ 2 * dot nK y l - bil nK nK Rb y y ≤ 2 * dot nK y l - bil nK nK Ra y y -/ linarith
lemma pair (F : Facts) {Φ : S2 → ℝ} (d : Dec Φ) : let φ := fun p q => S (v2 p q) Φ; let z := fun c => s2 nM fun p q => lsy c p q*φ p q
    q4 nM φ (fun p q r s => We (p*nM+q) (r*nM+s))+∑ c ∈ range 2, 2*(z c*S (Rq c) Φ+z c*S (fun z => Rq c (z.2,z.1)) Φ+cost c*(z c*z c)) ≤ Wk (fun z => (r12 z)⁻¹) Φ Φ := by
  intro φ z; let x : Vc := fun k => S (ek k) Φ
  --> φ : ℕ → ℕ → ℝ;  z : ℕ → ℝ
  --> ⊢ (q4 nM φ fun p q r s => We (p * nM + q) (r * nM + s)) + ∑ c ∈ range 2, 2 * (z c * S (Rq c) Φ + z c * S (fun z => Rq c (z.2, z.1)) Φ + cost c * (z c * z c)) ≤ Wk (fun z => (r12 z)⁻¹) Φ Φ
  have q : q4 nM φ (fun p q r s => We (p*nM+q) (r*nM+s)) = bil nK nK We x x := by
    simp only [bil,nK,sK,q4,s4,s2]; scg p a; scg q b; scg r c; scg s e; simp only [x,ek,kdiv b,kmod b,kdiv e,kmod e,φ]; /-> p : ℕ;  a : p ∈ range nM;  q : ℕ;  b : q ∈ range nM;  r : ℕ;  c : r ∈ range nM;  s : ℕ;  e : s ∈ range nM  ⊢ S (v2 p q) Φ * S (v2 r s) Φ * We (p * nM + q) (r * nM + s) = S (v2 p q) Φ * We (p * nM + q) (r * nM + s) * S (v2 r s) Φ -/ ring
  have zz : tv nK (fun k c => ls c k) x = z := by
    ext c; simp only [tv,nK,sK,z,s2]; scg p a; scg q b; simp only [x,ls,ek,kdiv b,kmod b,φ]; /-> c p : ℕ;  a : p ∈ range nM;  q : ℕ;  b : q ∈ range nM  ⊢ S (v2 p q) Φ * lsy c p q = lsy c p q * S (v2 p q) Φ -/ ring
  obtain ⟨y,h⟩ := wrb F fun k => x k-tv 2 RV z k
  --> y : Vc
  --> h : (bil nK nK Wr (fun k => x k - tv 2 RV z k) fun k => x k - tv 2 RV z k) ≤ (2 * dot nK y fun k => x k - tv 2 RV z k) - bil nK nK Rr y y
  have a := Dec.lc ekD nK y; have b := Dec.lc EED 2 z
  --> a : Dec (lc nK ek y);  b : Dec (lc 2 EE z)
  have B := baz (r := r12) ae2 (Ker.two (k := fun r => r) p1.K) (Ker.two (k := (·⁻¹)) p0.K) (bS.p 1 b a) d
  --> B : 2 * S (fun x => lc 2 EE z x + 1 * lc nK ek y x) Φ ≤ Wk (fun x => (r12 x)⁻¹) Φ Φ + Wk r12 (fun x => lc 2 EE z x + 1 * lc nK ek y x) fun x => lc 2 EE z x + 1 * lc nK ek y x
  rw [bS.a 1 b a d,bR2.sq 1 b a,bR2.gr EED EED,bR2.gr EED ekD,bR2.gr ekD ekD,bS.l EED d,bS.l ekD d] at B
  --> B : 2 * ((dot 2 z fun i => S (EE i) Φ) + 1 * dot nK y fun i => S (ek i) Φ) ≤ Wk (fun x => (r12 x)⁻¹) Φ Φ + (bil 2 2 (fun i j => Wk r12 (EE i) (EE j)) z z + 2 * 1 * bil 2 nK (fun i j => Wk r12 (EE i) (ek j)) z y + 1 ^ 2 * bil nK nK (fun i j => Wk r12 (ek i) (ek j)) y y)
  have e (c) : S (EE c) Φ = S (Rq c) Φ+S (fun z => Rq c (z.2,z.1)) Φ+dot nK x (PP c) := by
    rw [Rq_s,bS.a 1 (bS.p 1 (RqD c) (RqD c).sw) (.lc ekD _ _) d,bS.a 1 (RqD c) (RqD c).sw d,bS.l ekD d,one_mul,one_mul,dotc]
  simp only [Rre F,RVe,REe,e] at B
  --> B : 2 * ((dot 2 z fun i => S (Rq i) Φ + S (fun z => Rq i (z.2, z.1)) Φ + dot nK x (PP i)) + 1 * dot nK y fun i => S (ek i) Φ) ≤ Wk (fun x => (r12 x)⁻¹) Φ Φ + (bil 2 2 (fun i j => REE i j) z z + 2 * 1 * bil 2 nK (fun i j => RV i j) z y + 1 ^ 2 * bil nK nK (fun i j => Rr i j) y y)
  have w : bil nK nK We x x = bil nK nK Wr x x+(2*dot 2 z (fun c => dot nK x (PP c))-bil nK nK Wr x (tv 2 RV z)-bil nK nK Wr (tv 2 RV z) x+bil 2 2 W3 z z) := by
    change bil nK nK (fun i j => Wr i j+mt 2 (fun k c => ls c k) (fun k c => 2*PP c k-W1 c k-W2 c k+mt 2 (fun k c => ls c k) W3 k c) i j) x x = _
    --> ⊢ bil nK nK (fun i j => Wr i j + mt 2 (fun k c => ls c k) (fun k c => 2 * PP c k - W1 c k - W2 c k + mt 2 (fun k c => ls c k) W3 k c) i j) x x = …
    rw [bil_add,bil_mt,zz,dotc,← bil_tv,bil_add,bil_sub,bil_sub,bil_mul,bil_mt,zz,dotc,← bil_tv,← bil_t (PP),bil_d (A := PP)]
    --> ⊢ bil nK nK Wr x x + ((2 * dot 2 z fun i => dot nK x (PP i)) - bil nK 2 (fun k c => W1 c k) x z - bil nK 2 (fun k c => W2 c k) x z + bil 2 2 W3 z z) = …
    congr 3
    --> ⊢ (2 * dot 2 z fun i => dot nK x (PP i)) - bil nK 2 (fun k c => W1 c k) x z = (2 * dot 2 z fun c => dot nK x (PP c)) - bil nK nK Wr x (tv 2 RV z)
    · congr 1; rw [← bil_t W1,bil_tv,dotc,bil_d]; congr 1; ext; /-> x✝ : ℕ  ⊢ tv 2 W1 z x✝ = dot nK (tv 2 RV z) (Wr x✝) -/ exact tv_mt
    --> ⊢ bil nK 2 (fun k c => W2 c k) x z = bil nK nK Wr (tv 2 RV z) x
    rw [← bil_t W2,bil_tv,bil_tv]; congr 1; ext; /-> x✝ : ℕ  ⊢ tv 2 W2 z x✝ = tv nK Wr (tv 2 RV z) x✝ -/ exact tv_mt (A := fun j k => Wr k j)
  change _ = _+(_+bil 2 2 (fun c d => cg nK Wr RV RV c d-REE c d-2*(cost c*dl c d)) z z) at w
  --> w : bil nK nK We x x = bil nK nK Wr x x + (… + bil 2 2 (fun c d => cg nK Wr RV RV c d - REE c d - 2 * (cost c * dl c d)) z z)
  rw [bil_sub,bil_sub,bil_mul,bil_dg,bil_cg] at w; rw [bil_tv (A := RV),dotc (y := y)] at B
  --> B : … ≤ Wk (fun x => (r12 x)⁻¹) Φ Φ + (bil 2 2 (fun i j => REE i j) z z + 2 * 1 * dot nK y (tv 2 RV z) + …)
  --> w : bil nK nK We x x = bil nK nK Wr x x + (… + (bil nK nK Wr (tv 2 RV z) (tv 2 RV z) - bil 2 2 REE z z - 2 * ∑ i ∈ range 2, z i * cost i * z i))
  rw [q,w]; generalize tv 2 RV z = t at *
  --> t : Vc
  --> h : (bil nK nK Wr (fun k => x k - t k) fun k => x k - t k) ≤ (2 * dot nK y fun k => x k - t k) - bil nK nK Rr y y
  --> B : … ≤ Wk (fun x => (r12 x)⁻¹) Φ Φ + (bil 2 2 (fun i j => REE i j) z z + 2 * 1 * dot nK y t + …)
  --> w : bil nK nK We x x = bil nK nK Wr x x + (… - bil nK nK Wr x t - bil nK nK Wr t x + (bil nK nK Wr t t - bil 2 2 REE z z - …))
  --> ⊢ bil nK nK Wr x x + ((2 * dot 2 z fun c => dot nK x (PP c)) - bil nK nK Wr x t - bil nK nK Wr t x + (bil nK nK Wr t t - bil 2 2 REE z z - 2 * ∑ i ∈ range 2, z i * cost i * z i)) + … ≤ Wk (fun z => (r12 z)⁻¹) Φ Φ
  simp only [bil,dot,sub_mul,mul_sub,sum_sub_distrib,sum_range_succ,sum_range_zero,x] at h B ⊢; /-> h : ∑ x ∈ range nK, ∑ x_1 ∈ range nK, S (ek x) Φ * Wr x x_1 * S (ek x_1) Φ - ∑ x ∈ range nK, ∑ x_1 ∈ range nK, t x * Wr x x_1 * S (ek x_1) Φ - (∑ x ∈ range nK, ∑ x_1 ∈ range nK, S (ek x) Φ * Wr x x_1 * t x_1 - ∑ x ∈ range nK, ∑ x_1 ∈ range nK, t x * Wr x x_1 * t x_1) ≤ 2 * ∑ x ∈ range nK, y x * S (ek x) Φ - 2 * ∑ x ∈ range nK, y x * t x - ∑ i ∈ range nK, ∑ j ∈ range nK, y i * Rr i j * y j  ⊢ (long) -/ linarith
end
section
open Numerics
lemma om_ex : ∃ o : Space → ℝ, (∀ x, 0 < o x) ∧ Pol o ∧ Pol (fun x => (o x)⁻¹) ∧ ∫ x, o x^2 = 1 := by
  have i : Integrable fun x : Space => ex (-2*‖x‖)^2 := iexp.congr (.of_forall fun x => by simp [sq,← Real.exp_add]; /-> x : Space  ⊢ (-1 + -3) * ‖x‖ = -(2 * ‖x‖) + -(2 * ‖x‖) -/ ring)
  have p : 0 < ∫ x : Space, ex (-2*‖x‖)^2 := by simp only [sq,← Real.exp_add] at i ⊢; /-> i : Integrable (fun x => ex (-2 * ‖x‖ + -2 * ‖x‖)) volume  ⊢ 0 < ∫ (x : Space), ex (-2 * ‖x‖ + -2 * ‖x‖) -/ exact integral_exp_pos i
  have a (k : ℝ) : Pol fun x : Space => ex (k*‖x‖) := ⟨by fun_prop,|k|,1,abs_nonneg _,fun x => by rw [Real.abs_exp,one_mul]; gcongr; /-> k : ℝ;  x : Space  ⊢ k ≤ |k| -/ exact le_abs_self _⟩
  refine ⟨fun x => ex (-2*‖x‖)/√(∫ x : Space, ex (-2*‖x‖)^2),fun _ => by positivity,(a _).div _,?_,by simp only [div_pow,integral_div,Real.sq_sqrt p.le,div_self p.ne']⟩
  --> ⊢ Pol fun x => ((fun x => ex (-2 * ‖x‖) / √(∫ (x : Space), ex (-2 * ‖x‖) ^ 2)) x)⁻¹
  simp only [div_eq_mul_inv,mul_inv,← Real.exp_neg,← neg_mul]; /-> ⊢ Pol fun x => ex (- -2 * ‖x‖) * (√(∫ (x : Space), ex (-2 * ‖x‖) ^ 2))⁻¹⁻¹ -/ exact (a _).mul (.const _)
def om := om_ex.choose
lemma omp (x) : 0 < om x := om_ex.choose_spec.1 x
lemma omP : Pol om := om_ex.choose_spec.2.1
lemma omI : Pol fun x => (om x)⁻¹ := om_ex.choose_spec.2.2.1
instance : Wt Space := ⟨fun x => om x^2,fun x => pow_pos (omp x) 2,om_ex.choose_spec.2.2.2⟩
lemma wom (x : Space) : Wt.w x = om x^2 := rfl
abbrev Cf (N : ℕ) := Fin N → Space
variable {N : ℕ} {f g : Cf N → ℝ} {i j : Fin N}
instance : (volume : Measure (Cf N)).IsAddHaarMeasure := Measure.pi.isAddHaarMeasure _
lemma Ker.fin {n} {k : Cf n × Space → ℝ} (h : Ker k) (i : Fin (n+1)) : Ker fun x : Cf (n+1) => k (fun j => x (i.succAbove j),x i) :=
  h.comp _ (Measure.measurePreserving_swap.comp (volume_preserving_piFinSuccAbove (fun _ => Space) i)) 1 0 zero_le_one fun x => by
    --> ⊢ ‖(fun j => x (i.succAbove j), x i)‖ ≤ 1 * ‖x‖ + 0
    rw [one_mul,add_zero]; /-> ⊢ ‖(fun j => x (i.succAbove j), x i)‖ ≤ ‖x‖ -/ exact max_le ((pi_norm_le_iff_of_nonneg (norm_nonneg _)).2 fun j => norm_le_pi_norm x _) (norm_le_pi_norm x i)
lemma K1 (i : Fin N) : Ker fun x : Cf N => Vn (x i) := by
  cases N; exact i.elim0; /-> i : Fin (n✝ + 1) -/ exact KV.snd.fin i
lemma K2 (i j : Fin N) : Ker fun x : Cf N => ‖x i-x j‖⁻¹ := by
  by_cases h : j = i; /-> h : j = i -/ simpa [h] using (Pol.const (E := Cf N) 0).ker
  --> h : ¬j = i
  cases N with | zero => exact i.elim0 | succ n =>
  --> n : ℕ;  i j : Fin (n + 1)
  obtain ⟨j,rfl⟩ := Fin.exists_succAbove_eq h
  --> j : Fin n;  h : ¬i.succAbove j = i  ⊢ Ker fun x => ‖x i - x (i.succAbove j)‖⁻¹
  exact (Ker.inv.skew (fun x : Cf n => x j) (by fun_prop) fun x => norm_le_pi_norm x j).fin i
def pd (i : Fin N) (k : Fin 3) := dv (Pi.single i (eb k) : Cf N)
structure Sn (f : Cf N → ℝ) : Prop where
  c : Ci f
  d : Dec f
  v : ∀ i k, Dec (pd i k f)
lemma Sn.cs (h : Ci f) (c : HasCompactSupport f) : Sn f := ⟨h,.cs h.continuous c,fun _ _ => dcs h c _⟩
def H1 (i : Fin N) (f g : Cf N → ℝ) := (∑ k, S (pd i k f) (pd i k g))/2-Wk (fun x => Vn (x i)) f g
def H2 (i j : Fin N) := Wk fun x : Cf N => ‖x i-x j‖⁻¹
def Hb (e : ℝ) (f g : Cf N → ℝ) := ∑ i, (H1 i f g+∑ j ∈ Iio i, H2 i j f g)-e*S f g
lemma bH (e) : Bl Sn (Hb (N := N) e) := by
  have a {f g : Cf N → ℝ} (p : Sn f) (q : Sn g) (c : ℝ) (i k) : pd i k (fun x => f x+c*g x) = fun x => pd i k f x+c*pd i k g x := by
    ext x; /-> x : Fin N → Space  ⊢ pd i k (fun x => f x + c * g x) x = pd i k f x + c * pd i k g x -/ simp [pd,dv,((cid p.c x).hasFDerivAt.fun_add ((cid q.c x).hasFDerivAt.const_mul c)).fderiv]
  refine ⟨.cs contDiff_const .zero,fun c p q => ⟨p.c.add (contDiff_const.mul q.c),bS.p c p.d q.d,fun i k => ?_⟩,fun f g => by simp only [Hb,H1,H2,S,Wk,mul_comm],fun c p q r => ?_⟩
  --> f✝ g✝ : Cf N → ℝ;  c : ℝ;  p : Sn f✝;  q : Sn g✝;  i : Fin N;  k : Fin 3
  --> ⊢ Dec (pd i k fun x => f✝ x + c * g✝ x)
  · rw [a p q]; /-> ⊢ Dec fun x => pd i k f✝ x + c * pd i k g✝ x -/ exact bS.p c (p.v i k) (q.v i k)
  --> f✝ g✝ h✝ : Cf N → ℝ;  c : ℝ;  p : Sn f✝;  q : Sn g✝;  r : Sn h✝
  --> ⊢ Hb e (fun x => f✝ x + c * g✝ x) h✝ = Hb e f✝ h✝ + c * Hb e g✝ h✝
  simp only [Hb,H1,H2,a p q,bS.a c (p.v _ _) (q.v _ _) (r.v _ _),bS.a c p.d q.d r.d,(K1 _).bl.a c p.d q.d r.d,(K2 _ _).bl.a c p.d q.d r.d,sum_add_distrib,sum_sub_distrib,← sum_div,← mul_sum]; ring
def den (i : Fin N) (f : Cf N → ℝ) (x : Cf N) := (∑ k, pd i k f x^2)/2-f x*f x*Vn (x i)
lemma Sn.den (s : Sn f) (i) : Integrable (den i f) ∧ ∫ x, den i f x = H1 i f f := by
  have a := ((Dec.sum (s := univ) fun k => (s.v i k).sq).div 2).i; have b := (s.d.mul s.d.pol).ik (K1 i)
  --> a : Integrable (fun x => (∑ i_1, pd i i_1 f x ^ 2) / 2) volume
  --> b : Integrable (fun x => f x * f x * Vn (x i)) volume
  refine ⟨a.sub b,(integral_sub a b).trans ?_⟩
  --> ⊢ (∫ (a : Fin N → Space), (∑ i_1, pd i i_1 f a ^ 2) / 2) - ∫ (a : Fin N → Space), f a * f a * Vn (a i) = H1 i f f
  rw [integral_div,integral_finset_sum _ fun k _ => (s.v i k).sq.i]; simp only [sq]; /-> ⊢ (∑ x, ∫ (a : Fin N → Space), pd i x f a * pd i x f a) / 2 - … = H1 i f f -/ rfl
lemma Sn.en (s : Sn f) (n : ∫ x, f x^2 = 1) (u e) : (molecule N u nuclei).energy f = Hb e f f+e+nuclearRepulsion nuclei := by
  have v (x : Space) : (nuclei.map fun n => n.1/‖x-n.2‖).sum = Vn x := by
    have h (P) : pt P = !₂[P 0,P 1,P 2] := by ext k; /-> k : Fin 3  ⊢ (pt P).ofLp k = !₂[P 0, P 1, P 2].ofLp k -/ fin_cases k <;> rfl
    simp [nuclei,Vn,sum_range_succ,nz,h,rn,div_eq_mul_inv,add_assoc]
  have a (i j) := (s.d.mul s.d.pol).ik (K2 i j); have b (i) := integrable_finset_sum (Iio i) fun j _ => a i j
  --> a : ∀ (i j : Fin N), Integrable (fun x => f x * f x * ‖x i - x j‖⁻¹) volume
  --> b : ∀ (i : Fin N), Integrable (fun a => ∑ i_1 < i, f a * f a * ‖a i - a i_1‖⁻¹) volume
  have c (i) := (s.den i).1.fun_add (b i)
  --> c : ∀ (i : Fin N), Integrable (fun i_1 => Z.den i f i_1 + ∑ i_2 < i, f i_1 * f i_1 * ‖i_1 i - i_1 i_2‖⁻¹) volume
  trans ∫ x, ∑ i, (Z.den i f x+∑ j ∈ Iio i, f x*f x*‖x i-x j‖⁻¹)+nuclearRepulsion nuclei*f x^2
  --> ⊢ (molecule N u nuclei).energy f = ∫ (x : Cf N), ∑ i, (Z.den i f x + ∑ j < i, f x * f x * ‖x i - x j‖⁻¹) + nuclearRepulsion nuclei * f x ^ 2
  · unfold Particles.energy; icg x; simp only [molecule,kinetic,coulomb,v,add_mul,← add_assoc,sum_mul (univ : Finset (Fin N)),← sum_add_distrib]; congr 1; scg i h
    --> x : Fin N → Space;  i : Fin N;  h : i ∈ univ
    --> ⊢ ∑ x_1, (fderiv ℝ f x) (Pi.single i (EuclideanSpace.single x_1 1)) ^ 2 / (2 * 1) + (∑ j < i, 1 / ‖x i - x j‖ - Vn (x i)) * f x ^ 2 = Z.den i f x + ∑ j < i, f x * f x * ‖x i - x j‖⁻¹
    simp only [Z.den,pd,dv,eb,← sum_div,← mul_sum,one_div]; /-> ⊢ (∑ i_1, (fderiv ℝ f x) (Pi.single i (EuclideanSpace.single i_1 1)) ^ 2) / (2 * 1) + (∑ x_1 < i, ‖x i - x x_1‖⁻¹ - Vn (x i)) * f x ^ 2 = (∑ k, (fderiv ℝ f x) (Pi.single i (EuclideanSpace.single k 1)) ^ 2) / 2 - f x * f x * Vn (x i) + f x * f x * ∑ i_1 < i, ‖x i - x i_1‖⁻¹ -/ ring
  --> ⊢ ∫ (x : Cf N), ∑ i, (Z.den i f x + ∑ j < i, f x * f x * ‖x i - x j‖⁻¹) + nuclearRepulsion nuclei * f x ^ 2 = …
  rw [integral_add (integrable_finset_sum _ fun i _ => c i) (s.d.sq.i.const_mul _),integral_const_mul,integral_finset_sum _ fun i _ => c i,Hb,show S f f = 1 by simpa only [sq,S] using n,n]
  --> ⊢ (∑ i, ∫ (a : Cf N), Z.den i f a + ∑ i_1 < i, f a * f a * ‖a i - a i_1‖⁻¹) + nuclearRepulsion nuclei * 1 = ∑ i, (H1 i f f + ∑ j < i, H2 i j f f) - e * 1 + e + nuclearRepulsion nuclei
  simp only [integral_add (s.den _).1 (b _),(s.den _).2,integral_finset_sum _ fun j _ => a _ j,H2,Wk]; /-> ⊢ ∑ x, (H1 x f f + ∑ i < x, ∫ (a : Cf N), f a * f a * ‖a x - a i‖⁻¹) + nuclearRepulsion nuclei * 1 = ∑ i, (H1 i f f + ∑ j < i, ∫ (x : Cf N), f x * f x * ‖x i - x j‖⁻¹) - e * 1 + e + nuclearRepulsion nuclei -/ ring
lemma pd_sl (h : Differentiable ℝ f) (x i k y) : pd i k f (update x i y) = dv (eb k) (fun y => f (update x i y)) y := by
  rw [dv,show fderiv ℝ (fun y => f (update x i y)) y = _ from ((h _).hasFDerivAt.comp y (hasFDerivAt_update x y)).fderiv]
  --> ⊢ pd i k f (update x i y) = (fderiv ℝ f (update x i y) ∘SL ContinuousLinearMap.pi (Pi.single i (ContinuousLinearMap.id ℝ Space))) (eb k)
  simp only [pd,dv,ContinuousLinearMap.comp_apply]; congr 1; ext1 j; /-> j : Fin N  ⊢ Pi.single i (eb k) j = (ContinuousLinearMap.pi (Pi.single i (ContinuousLinearMap.id ℝ Space))) (eb k) j -/ by_cases e : j = i <;> simp [e]
lemma Sn.state (s : Sn f) {u e} (p : Pauli u f) (h : Hb e f f < 0) : ∃ ψ, (molecule N u nuclei).IsState ψ ∧ (molecule N u nuclei).energy ψ ≤ e+nuclearRepulsion nuclei := by
  obtain ⟨g,a,b,c,d⟩ : ∃ g : Cf N → ℝ, Ci g ∧ HasCompactSupport g ∧ g 0 = 1 ∧ ∀ x (σ : Equiv.Perm (Fin N)), g (x ∘ σ) = g x := by
    obtain ⟨g,a,b,c⟩ := bump (E := Space)
    --> g : Space → ℝ;  a : Ci g;  b : HasCompactSupport g;  c : g 0 = 1
    refine ⟨fun x => ∏ i, g (x i),contDiff_prod fun i _ => a.comp (contDiff_apply _ _ i),.intro (isCompact_univ_pi fun _ => b) fun x h => ?_,by simp [c],fun x σ => Equiv.prod_comp σ fun i => g (x i)⟩
    --> x : Cf N;  h : x ∉ Set.univ.pi fun x => tsupport g  ⊢ ∏ i, g (x i) = 0
    obtain ⟨i,h⟩ := not_forall.1 (Set.mem_univ_pi.not.1 h); /-> i : Fin N;  h : x i ∉ tsupport g -/ exact prod_eq_zero (mem_univ i) (image_eq_zero_of_notMem_tsupport h)
  have W {k} (K : Ker k) : Continuous fun t : ℝ => Wk k (fun x => g (t•x)*f x) fun x => g (t•x)*f x :=
    (cut0 (Dec.cs a.continuous b).sq (s.d.sq.ik K)).congr fun t => by unfold Wk; icg x; /-> k : Cf N → ℝ;  K : Ker k;  t : ℝ;  x : Cf N  ⊢ g (t • x) ^ 2 * (f x ^ 2 * k x) = g (t • x) * f x * (g (t • x) * f x) * k x -/ ring
  have C : Continuous fun t : ℝ => Hb e (fun x => g (t•x)*f x) fun x => g (t•x)*f x := by
    refine (continuous_finset_sum _ fun i _ => (((continuous_finset_sum _ fun k _ => ?_).div_const 2).fun_sub (W (K1 i))).fun_add (continuous_finset_sum _ fun j _ => W (K2 i j))).fun_sub (.const_mul ?_ e)
    --> i : Fin N;  x✝¹ : i ∈ univ;  k : Fin 3;  x✝ : k ∈ univ
    --> ⊢ Continuous fun t => S (pd i k fun x => g (t • x) * f x) (pd i k fun x => g (t • x) * f x)
    · simpa only [sq,S,pd] using cut1 a b s.c s.d (s.v i k)
    --> ⊢ Continuous fun t => S (fun x => g (t • x) * f x) fun x => g (t • x) * f x
    simpa only [Wk,S,mul_one] using W .one
  obtain ⟨t,n,l⟩ : ∃ t : ℝ, t ≠ 0 ∧ Hb e (fun x => g (t•x)*f x) (fun x => g (t•x)*f x) < 0 := by
    by_contra! z; /-> z : ∀ (t : ℝ), t ≠ 0 → 0 ≤ Hb e (fun x => g (t • x) * f x) fun x => g (t • x) * f x  ⊢ False -/ exact h.not_ge (by simpa [c] using lim0 C z)
  have A : Ci fun x => g (t•x)*f x := (a.comp (contDiff_const_smul t)).mul s.c
  have B : HasCompactSupport fun x => g (t•x)*f x := (b.comp_smul n).mul_right
  have P : Pauli u fun x => g (t•x)*f x := fun i j n h x => by dsimp only; rw [p i j n h,← d (t•x) (Equiv.swap i j),mul_neg]; /-> i j : Fin N;  n : i ≠ j;  h : ↑i < u ↔ ↑j < u;  x : Fin N → Space  ⊢ -(g (t • x ∘ ⇑(Equiv.swap i j)) * f x) = -(g ((t • x) ∘ ⇑(Equiv.swap i j)) * f x) -/ rfl
  generalize (fun x => g (t•x)*f x) = ψ at l A B P
  --> ψ : Cf N → ℝ;  l : Hb e ψ ψ < 0;  A : Ci ψ;  B : HasCompactSupport ψ;  P : Pauli u ψ
  have m := Sn.cs A B
  --> m : Sn ψ
  have z (f : Cf N → ℝ) : Hb e (fun _ => 0) f = 0 := by simp [Hb,H1,H2,S,Wk,pd,dv]
  --> z : ∀ (f : Cf N → ℝ), Hb e (fun x => 0) f = 0
  have q : 0 < ∫ x, ψ x^2 := by
    obtain ⟨x,h⟩ : ∃ x, ψ x ≠ 0 := by by_contra! h; rw [funext h,z] at l; /-> l : 0 < 0;  h : ∀ (x : Cf N), ψ x = 0  ⊢ False -/ simp at l
    exact integral_pos_of_integrable_nonneg_nonzero (x := x) m.d.sq.c m.d.sq.i (fun _ => sq_nonneg _) (by simpa)
  obtain ⟨r,o⟩ : ∃ r : ℝ, ∫ x, (r*ψ x)^2 = 1 := ⟨√(∫ x, ψ x^2)⁻¹,by simp only [mul_pow,integral_const_mul]; /-> ⊢ √(∫ (x : Cf N), ψ x ^ 2)⁻¹ ^ 2 * ∫ (a : Cf N), ψ a ^ 2 = 1 -/ rw [Real.sq_sqrt (by positivity),inv_mul_cancel₀ q.ne']⟩
  have A' : Ci fun x => r*ψ x := contDiff_const.mul A
  refine ⟨_,⟨A',B.mul_left,fun i j n h x => by simp [P i j n h],o⟩,?_⟩
  --> ⊢ ((molecule N u nuclei).energy fun x => r * ψ x) ≤ e + nuclearRepulsion nuclei
  have := (bH e).sq r (bH e).z m; simp only [zero_add,z] at this
  --> this : (Hb e (fun x => r * ψ x) fun x => r * ψ x) = 2 * r * 0 + r ^ 2 * Hb e ψ ψ
  rw [(Sn.cs A' B.mul_left).en o u e,this]; /-> ⊢ 2 * r * 0 + r ^ 2 * Hb e ψ ψ + e + nuclearRepulsion nuclei ≤ e + nuclearRepulsion nuclei -/ nlinarith [sq_nonneg r]
def Pr (v : Fin N → Space → ℝ) (x : Cf N) := ∏ i, v i (x i)
variable {v w : Fin N → Space → ℝ}
lemma Pr_e (i) (x : Cf N) : Pr v x = v i (x i)*∏ k ∈ univ.erase i, v k (x k) := (mul_prod_erase _ _ (mem_univ i)).symm
lemma Pr_u (i a) (x : Cf N) : Pr (update v i a) x = a (x i)*∏ k ∈ univ.erase i, v k (x k) := by
  rw [Pr_e i,update_self]; congr 1; /-> ⊢ ∏ k ∈ univ.erase i, update v i a k (x k) = ∏ k ∈ univ.erase i, v k (x k) -/ exact prod_congr rfl fun k h => by rw [update_of_ne (ne_of_mem_erase h)]
lemma Pr_c (s : ∀ i, Sm (v i)) : Ci (Pr v) := contDiff_prod fun i _ => (s i).c.comp (contDiff_apply _ _ i)
lemma Pr_d (s : ∀ i, Sm (v i)) (i k) : pd i k (Pr v) = Pr (update v i (dv (eb k) (v i))) := by
  ext x; have := pd_sl (cid (Pr_c s)) x i k (x i); rw [update_eq_self] at this
  --> x : Fin N → Space;  this : pd i k (Pr v) x = dv (eb k) (fun y => Pr v (update x i y)) (x i)
  --> ⊢ pd i k (Pr v) x = Pr (update v i (dv (eb k) (v i))) x
  rw [this,Pr_u]; simp only [Pr,pupd,mul_comm (v i _)]; /-> ⊢ dv (eb k) (fun y => (∏ k ∈ univ.erase i, v k (x k)) * v i y) (x i) = dv (eb k) (v i) (x i) * ∏ k ∈ univ.erase i, v k (x k) -/ rw [dv_cm (cid (s i).c),mul_comm]
lemma Pr_s (s : ∀ i, Sm (v i)) : Sn (Pr v) := ⟨Pr_c s,.pi fun i => (s i).d,fun i k => by
  --> ⊢ Dec (pd i k (Pr v))
  rw [Pr_d s]; refine Dec.pi fun j => ?_; rw [update_apply]; split_ifs; /-> j : Fin N;  h✝ : j = i  ⊢ Dec (dv (eb k) (v i)) -/ exacts [(s i).v k,(s j).d]⟩
lemma Pr_i (v : Fin N → Space → ℝ) : ∫ x, Pr v x = ∏ i, ∫ y, v i y := integral_fintype_prod_volume_eq_prod v
lemma Pr_1 (v : Fin N → Space → ℝ) (i a) : ∫ x, Pr (update v i a) x = (∫ y, a y)*∏ k ∈ univ.erase i, ∫ y, v k y := by
  rw [Pr_i,← mul_prod_erase _ _ (mem_univ i),update_self]; congr 1; /-> ⊢ ∏ x ∈ univ.erase i, ∫ (y : Space), update v i a x y = ∏ k ∈ univ.erase i, ∫ (y : Space), v k y -/ exact prod_congr rfl fun k h => by rw [update_of_ne (ne_of_mem_erase h)]
lemma Pr_2 (n : i ≠ j) (x : Cf N) : Pr v x = v i (x i)*v j (x j)*∏ k ∈ (univ.erase i).erase j, v k (x k) := by
  rw [Pr_e i,← mul_prod_erase _ _ (show j ∈ _ by simp [n.symm]),mul_assoc]
lemma Pr_2u (n : i ≠ j) (x : Cf N) (y z) : Pr v (update (update x i y) j z) = v i y*v j z*∏ k ∈ (univ.erase i).erase j, v k (x k) := by
  rw [Pr_2 n,update_of_ne n,update_self,update_self]; congr 1; /-> ⊢ ∏ k ∈ (univ.erase i).erase j, v k (update (update x i y) j z k) = ∏ k ∈ (univ.erase i).erase j, v k (x k) -/ exact prod_congr rfl fun k h => by simp at h; /-> k : Fin N;  h : ¬k = j ∧ ¬k = i  ⊢ v k (update (update x i y) j z k) = v k (x k) -/ simp [h]
lemma H1P (s : ∀ i, Sm (v i)) (t : ∀ i, Sm (w i)) (i) : H1 i (Pr v) (Pr w) = (TT (v i) (w i)-Wk Vn (v i) (w i))*∏ k ∈ univ.erase i, S (v k) (w k) := by
  rw [H1,sub_mul,TT,div_mul_eq_mul_div,sum_mul]; simp only [S,Wk,← Pr_1 fun k y => v k y*w k y,Pr_d s,Pr_d t,Pr_u,prod_mul_distrib]; congr 1
  --> ⊢ (∑ k, ∫ (x : Fin N → Space), (dv (eb k) (v i) (x i) * ∏ k ∈ univ.erase i, v k (x k)) * (dv (eb k) (w i) (x i) * ∏ k ∈ univ.erase i, w k (x k))) / 2 = (∑ i_1, ∫ (x : Cf N), dv (eb i_1) (v i) (x i) * dv (eb i_1) (w i) (x i) * ((∏ x_1 ∈ univ.erase i, v x_1 (x x_1)) * ∏ x_1 ∈ univ.erase i, w x_1 (x x_1))) / 2
  · congr 1; scg k h; icg x; /-> k : Fin 3;  h : k ∈ univ;  x : Fin N → Space  ⊢ … = dv (eb k) (v i) (x i) * dv (eb k) (w i) (x i) * … -/ ring
  --> ⊢ ∫ (x : Cf N), Pr v x * Pr w x * Vn (x i) = ∫ (x : Cf N), v i (x i) * w i (x i) * Vn (x i) * ((∏ x_1 ∈ univ.erase i, v x_1 (x x_1)) * ∏ x_1 ∈ univ.erase i, w x_1 (x x_1))
  icg x; simp only [Pr_e i]; /-> x : Cf N  ⊢ (v i (x i) * ∏ k ∈ univ.erase i, v k (x k)) * (w i (x i) * ∏ k ∈ univ.erase i, w k (x k)) * Vn (x i) = v i (x i) * w i (x i) * Vn (x i) * ((∏ k ∈ univ.erase i, v k (x k)) * ∏ k ∈ univ.erase i, w k (x k)) -/ ring
lemma H2P (s : ∀ i, Sm (v i)) (t : ∀ i, Sm (w i)) (n : i ≠ j) : H2 i j (Pr v) (Pr w) = Ck (fun z : S2 => ‖z.1-z.2‖⁻¹) (fun x => v i x*w i x) (fun x => v j x*w j x)*∏ k ∈ (univ.erase i).erase j, S (v k) (w k) := by
  have d (i) := (s i).d.mul (t i).d.pol
  --> d : ∀ (i : Fin N), Dec fun x => v i x * w i x
  let u (k y) := if k ∈ (univ.erase i).erase j then v k y*w k y else Wt.w y
  have a : ∏ k ∈ (univ.erase i).erase j, S (v k) (w k) = ∫ x, Pr u x := by
    rw [Pr_i,← Fintype.prod_ite_mem]; refine prod_congr rfl fun k _ => ?_; simp only [u]; split_ifs; rfl; /-> k : Fin N;  x✝ : k ∈ univ;  h✝ : k ∉ (univ.erase i).erase j  ⊢ 1 = ∫ (y : Space), Wt.w y -/ exact Wt.one.symm
  rw [H2,Wk,← (av2 n (((Pr_s s).d.mul (Pr_s t).d.pol).ik (K2 i j))).2,a,← integral_const_mul,Ck,ip (((d i).ten (d j)).ik p0.K.two)]; icg x
  --> x : Fin N → Space
  --> ⊢ (∫ (y : Space) (z : Space), Pr v (update (update x i y) j z) * Pr w (update (update x i y) j z) * ‖update (update x i y) j z i - update (update x i y) j z j‖⁻¹) * Wt.w (x j) * Wt.w (x i) = (∫ (x : Space) (y : Space), v i x * w i x * (v j y * w j y) * ‖x - y‖⁻¹) * Pr u x
  simp only [← integral_mul_const]; icg y; icg z
  --> y z : Space  ⊢ … * Wt.w (x j) * Wt.w (x i) = v i y * w i y * (v j z * w j z) * ‖y - z‖⁻¹ * Pr u x
  rw [Pr_2u n,Pr_2u n,Pr_2 n,show ∏ k ∈ (univ.erase i).erase j, u k (x k) = _ from prod_congr rfl fun k h => if_pos h,prod_mul_distrib]; simp [u,n]; /-> ⊢ (v i y * v j z * ∏ k ∈ (univ.erase i).erase j, v k (x k)) * (w i y * w j z * ∏ k ∈ (univ.erase i).erase j, w k (x k)) * ‖y - z‖⁻¹ * Wt.w (x j) * Wt.w (x i) = … * (Wt.w (x i) * Wt.w (x j) * ((∏ k ∈ (univ.erase i).erase j, v k (x k)) * ∏ k ∈ (univ.erase i).erase j, w k (x k))) -/ ring
lemma uap (i) : 0 < ua i := Real.exp_pos _
def uo := orbs ua uq uC uP
lemma uoS (p) : Sm (uo p) := orbS uap p
def uel (n d s e t : ℕ) : ℝ := ∑ i ∈ range (n+4), ((if ndf n d s e t i i = 0 then uH (orb n d s i) (orb n e t i) else 0)+∑ j ∈ range i, if ndf n d s e t i j = 0 then eR j0 ua uq uC uP (orb n d s i) (orb n e t i) (orb n d s j) (orb n e t j) else 0)-if ndf n d s e t (n+4) (n+4) = 0 then eup n else 0
def uen (n : ℕ) : ℝ := ∑ d ∈ range (nD n), ∑ s ∈ range (nS n), cf n d*psg n s*∑ e ∈ range (nD n), if 2 < ∑ i ∈ range (n+4), (if mis n e i (orb n d s i) ≠ 0 then 1 else 0) then 0 else ∑ t ∈ range (nS n), if 2 < ndf n d s e t (n+4) (n+4) then 0 else cf n e*psg n t*uel n d s e t
lemma upper_e : upper 0 = max (uen 0) (max (uen 1) (uen 2)) := rfl
def pf (n d s : ℕ) := Pr fun i : Fin (n+4) => uo (orb n d s i)
lemma pfS (n d s) : Sn (pf n d s) := Pr_s fun _ => uoS _
lemma uel_e (F : Facts) {n d s e t} (hn : n < 3) (a : d < nD n) (b : s < nS n) (c : e < nD n) (h : t < nS n) : Hb (eup n) (pf n d s) (pf n e t) = uel n d s e t := by
  have O := orbO (P := uq) (C := uC) (N := uP) uap uM uC0 uS0 uGs rfl (fun _ => rfl) (fun i m => by rw [uGs]; rfl) (fact F 1)
  --> O : ∀ i < uM, ∀ j < uM, S (orbs ua uq uC uP i) (orbs ua uq uC uP j) = dl i j
  have P (i j : ℕ) (J : Finset (Fin (n+4))) (m : ∀ k : Fin (n+4), k ∈ J ↔ k.1 ≠ i ∧ k.1 ≠ j) : ∏ k ∈ J, S (uo (orb n d s k)) (uo (orb n e t k)) = if ndf n d s e t i j = 0 then 1 else 0 := by
    unfold uo; rw [prod_congr rfl fun (k : Fin (n+4)) _ => O _ ((fact F 2) n hn d a s b k k.2).1 _ ((fact F 2) n hn e c t h k k.2).1]
    --> ⊢ ∏ k ∈ J, dl (orb n d s ↑k) (orb n e t ↑k) = if ndf n d s e t i j = 0 then 1 else 0
    simp only [dl,prod_boole]; congr 1; rw [ndf,sum_range,sum_eq_zero_iff]; /-> ⊢ (∀ i ∈ J, orb n d s ↑i = orb n e t ↑i) = ∀ i_1 ∈ univ, (if ↑i_1 ≠ i ∧ ↑i_1 ≠ j ∧ orb n d s ↑i_1 ≠ orb n e t ↑i_1 then 1 else 0) = 0 -/ simp [m]
  have H (p q) : TT (uo p) (uo q)-Wk Vn (uo p) (uo q) = uH p q := by
    have g (i) := Sm.G (uap i) (uq i)
    --> g : ∀ (i : ℕ), Sm (G (ua i) (uq i))
    simp only [uo,orbs,bT.gr g g,KV.bl.gr (fun i => (g i).d) fun i => (g i).d,← bil_sub,TT_G (uap _) (uap _),V_G (uap _) (uap _)]; rw [bil_d]; /-> ⊢ (dot uP (uC p) fun i => dot uP (uC q) fun j => kk (ua i) (uq i) (ua j) (uq j) * vol (ua i + ua j) * (ua i * ua j / (ua i + ua j)) * (3 - 2 * (ua i * ua j / (ua i + ua j)) * dd (uq i) (uq j)) - ∑ c ∈ range 4, nz c * (kk (ua i) (uq i) (ua j) (uq j) * j0 (ua i + ua j) (dd (md (ua i) (uq i) (ua j) (uq j)) (rn c)))) = uH p q -/ rfl
  rw [Hb,uel,sum_range,pf,pf]; congr 1
  --> ⊢ ∑ i, (H1 i (Pr fun i => uo (orb n d s ↑i)) (Pr fun i => uo (orb n e t ↑i)) + ∑ j < i, H2 i j (Pr fun i => uo (orb n d s ↑i)) (Pr fun i => uo (orb n e t ↑i))) = ∑ i, ((if ndf n d s e t ↑i ↑i = 0 then uH (orb n d s ↑i) (orb n e t ↑i) else 0) + ∑ j ∈ range ↑i, if ndf n d s e t (↑i) j = 0 then eR j0 ua uq uC uP (orb n d s ↑i) (orb n e t ↑i) (orb n d s j) (orb n e t j) else 0)
  · scg i hi; rw [H1P (fun _ => uoS _) fun _ => uoS _,H,P i i _ (by simp [Fin.ext_iff]),mul_boole,← Nat.Iio_eq_range,← Fin.map_valEmbedding_Iio,sum_map]; congr 1; scg j l
    --> i : Fin (n + 4);  hi : i ∈ univ;  j : Fin (n + 4);  l : j ∈ Iio i
    --> ⊢ … = if ndf n d s e t (↑i) (Fin.valEmbedding j) = 0 then eR j0 ua uq uC uP (orb n d s ↑i) (orb n e t ↑i) (orb n d s (Fin.valEmbedding j)) (orb n e t (Fin.valEmbedding j)) else 0
    rw [H2P (fun _ => uoS _) (fun _ => uoS _) (mem_Iio.1 l).ne',P i j _ (by simp [Fin.ext_iff,and_comm]),mul_boole]
    --> ⊢ (if ndf n d s e t ↑i ↑j = 0 then Ck (fun z => ‖z.1 - z.2‖⁻¹) (fun x => uo (orb n d s ↑i) x * uo (orb n e t ↑i) x) fun x => uo (orb n d s ↑j) x * uo (orb n e t ↑j) x else 0) = …
    exact if_congr .rfl (eri p0 uap (fun i h => (fact F 0) i (by omega)) _ _ _ _) rfl
  --> ⊢ eup n * S (Pr fun i => uo (orb n d s ↑i)) (Pr fun i => uo (orb n e t ↑i)) = if ndf n d s e t (n + 4) (n + 4) = 0 then eup n else 0
  rw [← mul_boole,← P _ _ univ fun k => by simp [k.2.ne]]; /-> ⊢ … = eup n * ∏ k, S (uo (orb n d s ↑k)) (uo (orb n e t ↑k)) -/ simp only [S,← Pr_i,Pr,prod_mul_distrib]
lemma uel_0 {n d s e t} (h : 2 < ndf n d s e t (n+4) (n+4)) : uel n d s e t = 0 := by
  have a (i j) : ndf n d s e t i j ≠ 0 := fun z => by
    --> i j : ℕ;  z : ndf n d s e t i j = 0  ⊢ False
    rw [ndf,sum_eq_zero_iff] at z; rw [ndf,← card_filter] at h
    --> h : 2 < #({i ∈ range (n + 4) | i ≠ n + 4 ∧ i ≠ n + 4 ∧ orb n d s i ≠ orb n e t i})
    --> z : ∀ i_1 ∈ range (n + 4), (if i_1 ≠ i ∧ i_1 ≠ j ∧ orb n d s i_1 ≠ orb n e t i_1 then 1 else 0) = 0
    refine h.not_ge ((card_le_card (t := {i,j}) fun k m => ?_).trans card_le_two)
    --> k : ℕ;  m : k ∈ {i ∈ range (n + 4) | i ≠ n + 4 ∧ i ≠ n + 4 ∧ orb n d s i ≠ orb n e t i}  ⊢ k ∈ {i, j}
    have := z k (mem_filter.1 m).1; simp at m this ⊢; /-> m : k < n + 4 ∧ ¬k = n + 4 ∧ ¬orb n d s k = orb n e t k;  this : ¬k = i → ¬k = j → orb n d s k = orb n e t k  ⊢ k = i ∨ k = j -/ tauto
  simp [uel,a]
lemma upperB (F : Facts) {n} (hn : n < 3) : ∃ ψ, (molecule (n+4) (nup n) nuclei).IsState ψ ∧ (molecule (n+4) (nup n) nuclei).energy ψ ≤ eup n+nuclearRepulsion nuclei := by
  have b := bH (N := n+4) (eup n)
  --> b : Bl Sn (Hb (eup n))
  have D (d) := b.pl (pfS n d) (nS n) (psg n)
  --> D : ∀ (d : ℕ), Sn (lc (nS n) (pf n d) (psg n))
  refine (b.pl D (nD n) (cf n)).state (fun i j e h x => ?_) (lt_of_eq_of_lt (b := uen n) ?_ ?_)
  --> i j : Fin (n + 4);  e : i ≠ j;  h : ↑i < nup n ↔ ↑j < nup n;  x : Fin (n + 4) → Space
  --> ⊢ lc (nD n) (fun i => lc (nS n) (pf n i) (psg n)) (cf n) (x ∘ ⇑(Equiv.swap i j)) = -lc (nD n) (fun i => lc (nS n) (pf n i) (psg n)) (cf n) x
  · have f (s) (m : s ∈ range (nS n)) := ((((fact F 3) n hn i i.2 j j.2 s (mem_range.1 m)).resolve_left (Fin.val_ne_of_ne e)).resolve_left (by omega)).resolve_left (by omega)
    --> f : ∀ s ∈ range (nS n), swp n (↑i) (↑j) s < nS n ∧ swp n (↑i) (↑j) (swp n (↑i) (↑j) s) = s ∧ psg n (swp n (↑i) (↑j) s) = -psg n s ∧ ∀ k < n + 4, perm n (swp n (↑i) (↑j) s) k = perm n s (if k = ↑i then ↑j else if k = ↑j then ↑i else k)
    simp only [lc]; rw [← sum_neg_distrib]; scg d hd; rw [← mul_neg,← sum_neg_distrib]; congr 1
    --> d : ℕ;  hd : d ∈ range (nD n)
    --> ⊢ ∑ i_1 ∈ range (nS n), psg n i_1 * pf n d i_1 (x ∘ ⇑(Equiv.swap i j)) = ∑ x_1 ∈ range (nS n), -(psg n x_1 * pf n d x_1 x)
    refine sum_nbij' (swp n i j) (swp n i j) (fun s m => mem_range.2 (f s m).1) (fun s m => mem_range.2 (f s m).1) (fun s m => (f s m).2.1) (fun s m => (f s m).2.1) fun s m => ?_
    --> s : ℕ;  m : s ∈ range (nS n)
    --> ⊢ psg n s * pf n d s (x ∘ ⇑(Equiv.swap i j)) = -(psg n (swp n (↑i) (↑j) s) * pf n d (swp n (↑i) (↑j) s) x)
    rw [(f s m).2.2.1,neg_mul,neg_neg]; congr 1; simp only [pf,Pr]; rw [← Equiv.prod_comp (Equiv.swap i j)]; refine prod_congr rfl fun k _ => ?_
    --> k : Fin (n + 4);  x✝ : k ∈ univ
    --> ⊢ uo (orb n d s ↑((Equiv.swap i j) k)) ((x ∘ ⇑(Equiv.swap i j)) ((Equiv.swap i j) k)) = uo (orb n d (swp n (↑i) (↑j) s) ↑k) (x k)
    simp only [comp_apply,Equiv.swap_apply_self,orb,(f s m).2.2.2 k k.2]; /-> ⊢ uo (dets n d (perm n s ↑((Equiv.swap i j) k))) (x k) = uo (dets n d (perm n s (if ↑k = ↑i then ↑j else if ↑k = ↑j then ↑i else ↑k))) (x k) -/ simp only [Equiv.swap_apply_def,apply_ite Fin.val,Fin.val_inj]
  --> ⊢ Hb (eup n) (lc (nD n) (fun i => lc (nS n) (pf n i) (psg n)) (cf n)) (lc (nD n) (fun i => lc (nS n) (pf n i) (psg n)) (cf n)) = uen n
  · rw [b.l D (b.pl D _ _),dot,uen]; scg d hd; rw [b.l (pfS n d) (b.pl D _ _),dot,mul_sum]; scg s hs; rw [mul_assoc,b.r D (pfS _ _ _),dot]; congr 2; scg e he
    --> d : ℕ;  hd : d ∈ range (nD n);  s : ℕ;  hs : s ∈ range (nS n);  e : ℕ;  he : e ∈ range (nD n)
    --> ⊢ cf n e * Hb (eup n) (pf n d s) (lc (nS n) (pf n e) (psg n)) = if 2 < ∑ i ∈ range (n + 4), if mis n e i (orb n d s i) ≠ 0 then 1 else 0 then 0 else ∑ t ∈ range (nS n), if 2 < ndf n d s e t (n + 4) (n + 4) then 0 else cf n e * psg n t * uel n d s e t
    rw [b.r (pfS n e) (pfS _ _ _),dot,mul_sum]; rw [mem_range] at hd hs he
    --> hd : d < nD n;  hs : s < nS n;  he : e < nD n
    --> ⊢ ∑ i ∈ range (nS n), cf n e * (psg n i * Hb (eup n) (pf n d s) (pf n e i)) = …
    rw [sum_congr rfl fun t ht => by rw [uel_e F hn hd hs he (mem_range.1 ht)]]; split_ifs with h
    --> h : 2 < ∑ i ∈ range (n + 4), if mis n e i (orb n d s i) ≠ 0 then 1 else 0
    --> ⊢ ∑ t ∈ range (nS n), cf n e * (psg n t * uel n d s e t) = 0
    · refine sum_eq_zero fun t ht => ?_; rw [uel_0 (h.trans_le (sum_le_sum fun k hk => ?_))]; /-> t : ℕ;  ht : t ∈ range (nS n)  ⊢ cf n e * (psg n t * 0) = 0 -/ simp
      --> t : ℕ;  ht : t ∈ range (nS n);  k : ℕ;  hk : k ∈ range (n + 4)
      --> ⊢ (if mis n e k (orb n d s k) ≠ 0 then 1 else 0) ≤ if k ≠ n + 4 ∧ k ≠ n + 4 ∧ orb n d s k ≠ orb n e t k then 1 else 0
      rw [mem_range] at hk ht; have := ((fact F 2) n hn e he t ht k hk).2
      --> ht : t < nS n;  hk : k < n + 4;  this : mis n e k (orb n e t k) = 0
      grind
    --> h : ¬2 < ∑ i ∈ range (n + 4), if mis n e i (orb n d s i) ≠ 0 then 1 else 0
    --> ⊢ ∑ t ∈ range (nS n), cf n e * (psg n t * uel n d s e t) = …
    scg t ht; split_ifs with h; simp [uel_0 h]; /-> t : ℕ;  ht : t ∈ range (nS n);  h : ¬2 < ndf n d s e t (n + 4) (n + 4)  ⊢ cf n e * (psg n t * uel n d s e t) = cf n e * psg n t * uel n d s e t -/ ring
  --> ⊢ uen n < 0
  have := fact F 4; rw [upper_e,max_lt_iff,max_lt_iff] at this; interval_cases n; /-> this : uen 0 < 0 ∧ uen 1 < 0 ∧ uen 2 < 0;  hn : 0 < 3;  b : Bl Sn (Hb (eup 0));  D : ∀ (d : ℕ), Sn (lc (nS 0) (pf 0 d) (psg 0))  ⊢ uen 0 < 0 -/ exacts [this.1,this.2.1,this.2.2]
end
section
open Numerics
variable {N : ℕ} {ψ : Cf N → ℝ} {Ψ : Rg (Fin N) Space} {i j k : Fin N}
def vb (p : ℕ) : Space →ᵇ ℝ := ((vvD p).mul omI).B
def ev2 (i j : Fin N) {f : S2 → ℝ} (d : Dec f) : Rg (Fin N) Space := ((d.mul omI.fst).mul omI.snd).B.compContinuous ⟨fun x => (x i,x j),by fun_prop⟩
lemma ev2_ap {f} (d : Dec f) (x) : ev2 i j d x = f (x i,x j)*(om (x i))⁻¹*(om (x j))⁻¹ := rfl
lemma rsm (c : ℝ) (F : Rg (Fin N) Space) (x) : (c•F) x = c*F x := rfl
def zf (Ψ : Rg (Fin N) Space) (c : ℕ) (i j : Fin N) := l2 nM (lsy c) fun p q => an i (vb p) (an j (vb q) Ψ)
lemma zf_s (n : i ≠ j) (c) : zf Ψ c i j = zf Ψ c j i := by unfold zf l2; rw [sum_comm]; /-> ⊢ ∑ y ∈ range nM, ∑ x ∈ range nM, lsy c x y • (fun p q => ((an i) (vb p)) (((an j) (vb q)) Ψ)) x y = ∑ p ∈ range nM, ∑ q ∈ range nM, lsy c p q • (fun p q => ((an j) (vb p)) (((an i) (vb q)) Ψ)) p q -/ simp only [an_comm n,lsy,add_comm]
lemma zf_i (c) : Ind i (zf Ψ c i j) := by simp only [zf,an_def,← map_l2 (Av i)]; /-> ⊢ Ind i ((Av i) (l2 nM (lsy c) fun p q => (ev i) (vb p) * (Av j) ((ev j) (vb q) * Ψ))) -/ exact .self
lemma zf_j (n : i ≠ j) (c) : Ind j (zf Ψ c i j) := by rw [zf_s n]; /-> ⊢ Ind j (zf Ψ c j i) -/ exact zf_i c
lemma zf_w {a b} (h : sw a b Ψ = -Ψ) (c) : sw a b (zf Ψ c i j) = -zf Ψ c (Equiv.swap a b i) (Equiv.swap a b j) := by simp [zf,l2,sw_an,h]
lemma zf_0 (n : i ≠ j) (h : sw i j Ψ = -Ψ) (c) : zf Ψ c i j = 0 := by
  have t := zf_w (i := i) (j := j) h c
  --> t : (sw i j) (zf Ψ c i j) = -zf Ψ c ((Equiv.swap i j) i) ((Equiv.swap i j) j)
  rw [(zf_i c).swe (zf_j n c),Equiv.swap_apply_left,Equiv.swap_apply_right,← zf_s n] at t
  --> t : zf Ψ c i j = -zf Ψ c i j
  ext x; have := congr($t x); simp at this ⊢; /-> x : Fin N → Space;  this : (zf Ψ c i j) x = -(zf Ψ c i j) x  ⊢ (zf Ψ c i j) x = 0 -/ linarith
lemma cross (F : Facts) {u c} (hc : c < 2) (A : ∀ i j : Fin N, i ≠ j → (i.1 < u ↔ j.1 < u) → sw i j Ψ = -Ψ) (n : i ≠ j) (m : i ≠ k) :
    I (zf Ψ c i j*(zf Ψ c i k*ev2 k j (kaD c))) ≤ if k = j then cost c*I (zf Ψ c i j*zf Ψ c i j) else 0 := by
  have z := zf_j (Ψ := Ψ) n c
  --> z : Ind j (zf Ψ c i j)
  split_ifs with e
  --> e : k = j  ⊢ I (zf Ψ c i j * (zf Ψ c i k * ev2 k j ⋯)) ≤ cost c * I (zf Ψ c i j * zf Ψ c i j)
  · rw [e,← mul_assoc,(z.mul z).I,← smul_eq_mul (cost c),← map_smul]; refine I_mono fun x => le_of_eq ?_
    --> x : Fin N → Space
    --> ⊢ (zf Ψ c i j * zf Ψ c i j * (Av j) (ev2 j j ⋯)) x = (cost c • (zf Ψ c i j * zf Ψ c i j)) x
    rw [rsm,mul_comm (cost c),BoundedContinuousFunction.mul_apply,Av_ap,← ka_d F]; congr 1; icg y; have := omp y; simp [ev2_ap,wom]; /-> y : Space;  this : 0 < om y  ⊢ om y ^ 2 * (ka c (y, y) * (om y)⁻¹ * (om y)⁻¹) = ka c (y, y) -/ field_simp
  --> e : ¬k = j  ⊢ I (zf Ψ c i j * (zf Ψ c i k * ev2 k j ⋯)) ≤ 0
  by_cases a : i.1 < u ↔ j.1 < u; /-> a : ↑i < u ↔ ↑j < u -/ simp [zf_0 n (A _ _ n a)]
  --> a : ¬(↑i < u ↔ ↑j < u)
  by_cases b : i.1 < u ↔ k.1 < u; /-> b : ↑i < u ↔ ↑k < u -/ simp [zf_0 m (A _ _ m b)]
  --> b : ¬(↑i < u ↔ ↑k < u)
  have t := zf_w (i := i) (j := j) (A k j e (by omega)) c
  --> t : (sw k j) (zf Ψ c i j) = -zf Ψ c ((Equiv.swap k j) i) ((Equiv.swap k j) j)
  rw [Equiv.swap_apply_right,Equiv.swap_apply_of_ne_of_ne m n] at t; rw [← neg_neg (zf Ψ c i k),← t]
  --> t : (sw k j) (zf Ψ c i j) = -zf Ψ c i k  ⊢ I (zf Ψ c i j * (-(sw k j) (zf Ψ c i j) * ev2 k j ⋯)) ≤ 0
  generalize zf Ψ c i j = G at z
  --> G : Rg (Fin N) Space;  z : Ind j G  ⊢ I (G * (-(sw k j) G * ev2 k j ⋯)) ≤ 0
  rw [← I_Av j,← I_Av k,← neg_nonneg,← map_neg]; refine I_p fun x => (ka_p F hc (omP.mul (Pol.bcf G (p := fun y => update x k y) (by fun_prop)))).trans_eq ?_
  --> x : Fin N → Space
  --> ⊢ ∫ (y : Space), om y * G (update x k y) * ∫ (z : Space), om z * G (update x k z) * ka c (y, z) = (-(Av k) ((Av j) (G * (-(sw k j) G * ev2 k j ⋯)))) x
  simp only [BoundedContinuousFunction.neg_apply,Av_ap,← integral_const_mul,← integral_neg]; icg y; icg w
  --> y w : Space
  --> ⊢ om y * G (update x k y) * (om w * G (update x k w) * ka c (y, w)) = -(Wt.w y * (Wt.w w * (G * (-(sw k j) G * ev2 k j ⋯)) (update (update x k y) j w)))
  have : update (update x k y) j w ∘ Equiv.swap k j = update (update x k w) j y := by ext1 l; simp only [comp_apply,update_apply,Equiv.swap_apply_def]; /-> l : Fin N  ⊢ (if (if l = k then j else if l = j then k else l) = j then w else if (if l = k then j else if l = j then k else l) = k then y else x (if l = k then j else if l = j then k else l)) = if l = j then y else if l = k then w else x l -/ grind
  have a := omp y; have b := omp w; simp [sw_ap,this,z.e,ev2_ap,e,wom]; /-> a : 0 < om y;  b : 0 < om w  ⊢ … = om y ^ 2 * (om w ^ 2 * (G (update x k y) * (G (update x k w) * (ka c (y, w) * (om y)⁻¹ * (om w)⁻¹)))) -/ field_simp
lemma Dec.upd (d : Dec ψ) (x i) : Dec fun y => ψ (update x i y) := d.comp1 _ (by fun_prop) fun y => by simpa using norm_le_pi_norm (update x i y) i
def sl1 (Ψ : Rg (Fin N) Space) (x : Cf N) (i : Fin N) (y : Space) := om y*Ψ (update x i y)
def sl2 (Ψ : Rg (Fin N) Space) (x : Cf N) (i j : Fin N) (z : S2) := om z.1*om z.2*Ψ (update (update x i z.1) j z.2)
section
variable (s : Sn ψ) (e : ∀ x, ψ x = Pr (fun _ => om) x*Ψ x)
include s e
lemma low1 (i) (G : Rg (Fin N) Space) (h : ∀ x, Sm (sl1 Ψ x i) → G x ≤ hh (sl1 Ψ x i)) : I G ≤ H1 i ψ ψ := by
  have a := av i (s.den i).1; rw [← (s.den i).2,← a.2]; refine integral_mono (oi G) a.1 fun x => ?_
  --> a : Integrable (fun x => (∫ (y : Space), den i ψ (update x i y)) * Wt.w (x i)) volume ∧ ∫ (x : Fin N → Space), (∫ (y : Space), den i ψ (update x i y)) * Wt.w (x i) = ∫ (x : Fin N → Space), den i ψ x
  --> x : Fin N → Space  ⊢ (∏ i, Wt.w (x i)) * G x ≤ (∫ (y : Space), den i ψ (update x i y)) * Wt.w (x i)
  let c := ∏ k ∈ univ.erase i, om (x k)
  have p : 0 < c := prod_pos fun _ _ => omp _
  have q (y) : ψ (update x i y) = c*sl1 Ψ x i y := by rw [e,Pr,pupd fun _ => om,sl1]; /-> ⊢ (om y * ∏ k ∈ univ.erase i, om (x k)) * Ψ (update x i y) = c * (om y * Ψ (update x i y)) -/ ring
  have m0 : Sm fun y => ψ (update x i y) := ⟨s.c.comp (contDiff_update _ _ _),s.d.upd x i,fun k => by simpa only [pd_sl (cid s.c)] using (s.v i k).upd x i⟩
  have m : Sm (sl1 Ψ x i) := by simpa [q,p.ne'] using bT.p c⁻¹ bT.z m0
  have v := m.v
  --> v : ∀ (k : Fin 3), Dec (dv (eb k) (sl1 Ψ x i))
  have : ∫ y, den i ψ (update x i y) = c^2*hh (sl1 Ψ x i) := by
    rw [hh,TT_i m,Wk,← integral_sub (by dec) ((m.d.mul m.d.pol).ik KV),← integral_const_mul]; icg y
    --> y : Space
    --> ⊢ den i ψ (update x i y) = c ^ 2 * ((∑ k, dv (eb k) (sl1 Ψ x i) y ^ 2) / 2 - sl1 Ψ x i y * sl1 Ψ x i y * Vn y)
    simp only [den,pd_sl (cid s.c),q,dv_cm (cid m.c),mul_pow,← mul_sum,update_self]; /-> ⊢ (c ^ 2 * ∑ i_1, dv (eb i_1) (sl1 Ψ x i) y ^ 2) / 2 - c * sl1 Ψ x i y * (c * sl1 Ψ x i y) * Vn y = … -/ ring
  simp only [this,wom,prod_pow]; rw [← mul_prod_erase _ _ (mem_univ i)]
  --> ⊢ (om (x i) * ∏ x_1 ∈ univ.erase i, om (x x_1)) ^ 2 * G x ≤ c ^ 2 * hh (sl1 Ψ x i) * om (x i) ^ 2
  exact (mul_le_mul_of_nonneg_left (h x m) (sq_nonneg _)).trans_eq (by ring)
lemma low2 (n : i ≠ j) (G : Rg (Fin N) Space) (h : ∀ x, Dec (sl2 Ψ x i j) → G x ≤ Wk (fun z => (r12 z)⁻¹) (sl2 Ψ x i j) (sl2 Ψ x i j)) : I G ≤ H2 i j ψ ψ := by
  have a := av2 n ((s.d.mul s.d.pol).ik (K2 i j)); rw [H2,Wk,← a.2]; refine integral_mono (oi G) a.1 fun x => ?_
  --> x : Fin N → Space
  --> ⊢ (∏ i, Wt.w (x i)) * G x ≤ (∫ (y : Space) (z : Space), ψ (update (update x i y) j z) * ψ (update (update x i y) j z) * ‖update (update x i y) j z i - update (update x i y) j z j‖⁻¹) * Wt.w (x j) * Wt.w (x i)
  let c := ∏ k ∈ (univ.erase i).erase j, om (x k)
  have p : 0 < c := prod_pos fun _ _ => omp _
  have q (y z) : ψ (update (update x i y) j z) = c*sl2 Ψ x i j (y,z) := by rw [e,Pr_2u n,sl2]; /-> ⊢ (om y * om z * ∏ k ∈ (univ.erase i).erase j, om (x k)) * Ψ (update (update x i y) j z) = c * (om (y, z).1 * om (y, z).2 * Ψ (update (update x i (y, z).1) j (y, z).2)) -/ ring
  have m0 := s.d.comp1 (fun z : S2 => update (update x i z.1) j z.2) (by fun_prop) fun z => max_le (le_trans (by simp [n]) (norm_le_pi_norm _ i)) (le_trans (by simp) (norm_le_pi_norm _ j))
  --> m0 : Dec fun x_1 => ψ (update (update x i x_1.1) j x_1.2)
  have m : Dec (sl2 Ψ x i j) := by simpa [q,p.ne'] using m0.div c
  simp only [wom,prod_pow]; refine (mul_le_mul_of_nonneg_left (h x m) (sq_nonneg _)).trans_eq ?_
  --> ⊢ (∏ x_1, om (x x_1)) ^ 2 * Wk (fun z => (r12 z)⁻¹) (sl2 Ψ x i j) (sl2 Ψ x i j) = … * om (x j) ^ 2 * om (x i) ^ 2
  rw [← Pr.eq_1 (fun _ => om),Pr_2 n,Wk]; unfold r12; rw [ip ((m.mul m.pol).ik p0.K.two)]; simp only [← integral_const_mul,← integral_mul_const]; icg y; icg z
  --> y z : Space
  --> ⊢ (om (x i) * om (x j) * ∏ k ∈ (univ.erase i).erase j, om (x k)) ^ 2 * (sl2 Ψ x i j (y, z) * sl2 Ψ x i j (y, z) * ‖y - z‖⁻¹) = … * om (x j) ^ 2 * om (x i) ^ 2
  simp only [q,update_self,update_of_ne n]; /-> ⊢ … = c * sl2 Ψ x i j (y, z) * (c * sl2 Ψ x i j (y, z)) * ‖y - z‖⁻¹ * om (x j) ^ 2 * om (x i) ^ 2 -/ ring
end
lemma so_Iio {f : Fin N → Fin N → ℝ} (h : ∀ i j, f i j = f j i) : so f = 2*∑ i, ∑ j ∈ Iio i, f i j := by
  have : ∑ i, ∑ j ∈ Iio i, f i j = ∑ i, ∑ j ∈ Ioi i, f j i := sum_comm' (by simp)
  rw [two_mul]; nth_rw 2 [this]; rw [← sum_add_distrib,so]; scg i a; simp only [h _ i]
  --> i : Fin N;  a : i ∈ univ  ⊢ ∑ j ∈ univ.erase i, f i j = ∑ j < i, f i j + ∑ j > i, f i j
  rw [← sum_union (disjoint_left.2 (by simp; omega))]; congr 1; ext; /-> ⊢ a✝ ∈ univ.erase i ↔ a✝ ∈ Iio i ∪ Ioi i -/ simp
lemma many (F : Facts) {u} (h : (molecule N u nuclei).IsState ψ) : ∃ γ D, RDM nM N γ D ∧
    s2 nM (fun p q => daa p q*γ p q)-2.35*N+s4 nM (fun p q r s => We (p*nM+q) (r*nM+s)*D p q r s)/2 ≤ Hb 0 ψ ψ := by
  obtain ⟨c,cs,P,o⟩ := h; have s := Sn.cs c cs
  --> c : ContDiff ℝ (↑⊤) ψ;  cs : HasCompactSupport ψ;  P : (molecule N u nuclei).Allowed ψ
  --> o : ∫ (x : Fin N → Space), ψ x ^ 2 = 1;  s : Sn ψ
  have pp (x : Cf N) : 0 < Pr (fun _ => om) x := prod_pos fun _ _ => omp _
  --> pp : ∀ (x : Cf N), 0 < Pr (fun x => om) x
  obtain ⟨Ψ,e⟩ : ∃ Ψ : Rg (Fin N) Space, ∀ x, ψ x = Pr (fun _ => om) x*Ψ x :=
    ⟨(Dec.cs (f := fun x => ψ x*(Pr (fun _ => om) x)⁻¹) (s.d.c.mul ((continuous_finset_prod _ fun i _ => omP.c.comp (continuous_apply i)).inv₀ fun x => (pp x).ne')) cs.mul_right).B,fun x => by have := pp x; rw [Dec.B_ap]; /-> x : Cf N;  this : 0 < Pr (fun x => om) x  ⊢ ψ x = Pr (fun x => om) x * (ψ x * (Pr (fun x => om) x)⁻¹) -/ field_simp⟩
  --> Ψ : Rg (Fin N) Space;  e : ∀ (x : Cf N), ψ x = Pr (fun x => om) x * Ψ x
  have A (i j : Fin N) (n : i ≠ j) (h : i.1 < u ↔ j.1 < u) : sw i j Ψ = -Ψ := by
    ext x; have := P i j n h x; rw [e,e,show Pr (fun _ => om) (x ∘ Equiv.swap i j) = Pr (fun _ => om) x from Equiv.prod_comp _ fun k => om (x k),← mul_neg] at this
    --> x : Fin N → Space;  this : Pr (fun x => om) x * Ψ (x ∘ ⇑(Equiv.swap i j)) = Pr (fun x => om) x * -Ψ x
    --> ⊢ ((sw i j) Ψ) x = (-Ψ) x
    exact mul_left_cancel₀ (pp x).ne' this
  have n1 : I (Ψ*Ψ) = 1 := by rw [← o,I_def]; icg x; simp [e,wom,prod_pow,Pr]; /-> x : Fin N → Space  ⊢ (∏ x_1, om (x x_1)) ^ 2 * (Ψ x * Ψ x) = ((∏ x_1, om (x x_1)) * Ψ x) ^ 2 -/ ring
  have O : On nM vb := fun p a q b => by rw [← vvO F p (mem_range.1 a) q (mem_range.1 b),iw,S]; icg y; have := omp y; simp [vb,wom]; /-> p : ℕ;  a : p ∈ range nM;  q : ℕ;  b : q ∈ range nM;  y : Space;  this : 0 < om y  ⊢ om y ^ 2 * (vv p y * (om y)⁻¹ * (vv q y * (om y)⁻¹)) = vv p y * vv q y -/ field_simp
  refine ⟨Ga vb Ψ,Da vb Ψ,by simpa using rdm (U := {i : Fin N | i.1 < u}) O (fun i a j b n => A i j n (by simp at a b; omega)) (fun i a j b n => A i j n (by simp at a b; omega)) n1,?_⟩
  --> ⊢ (s2 nM fun p q => daa p q * Ga vb Ψ p q) - 2.35 * ↑N + (s4 nM fun p q r s => We (p * nM + q) (r * nM + s) * Da vb Ψ p q r s) / 2 ≤ Hb 0 ψ ψ
  let X (i j : Fin N) := ∑ c ∈ range 2, (2*I (zf Ψ c i j*(ev2 i j (RqD c)*Ψ))+cost c*I (zf Ψ c i j*zf Ψ c i j))
  have h1 (i) : s2 nM (fun p q => daa p q*ga vb Ψ i p q)-2.35-∑ j ∈ univ.erase i, X i j ≤ H1 i ψ ψ := by
    refine le_trans ?_ (low1 s e i (l2 nM daa (fun p q => an i (vb p) Ψ*an i (vb q) Ψ)-(2.35:ℝ)•Av i (Ψ*Ψ)-∑ c ∈ range 2, ∑ j ∈ univ.erase i, ((2:ℝ)•(zf Ψ c i j*Av i (ev2 i j (RqD c)*Ψ))+∑ k ∈ univ.erase i, zf Ψ c i j*(zf Ψ c i k*ev2 k j (kaD c)))) fun x m => ?_)
    --> ⊢ … ≤ I ((l2 nM daa fun p q => ((an i) (vb p)) Ψ * ((an i) (vb q)) Ψ) - 2.35 • (Av i) (Ψ * Ψ) - ∑ c ∈ range 2, ∑ j ∈ univ.erase i, (2 • (zf Ψ c i j * (Av i) (ev2 i j ⋯ * Ψ)) + ∑ k ∈ univ.erase i, zf Ψ c i j * (zf Ψ c i k * ev2 k j ⋯)))
    · simp only [l2,map_sub,map_sum,map_add,map_smul,smul_eq_mul,I_Av,n1,mul_one,← (zf_i _).I]
      --> ⊢ … ≤ ∑ x ∈ range nM, ∑ x_1 ∈ range nM, daa x x_1 * I (((an i) (vb x)) Ψ * ((an i) (vb x_1)) Ψ) - 2.35 - ∑ x ∈ range 2, ∑ x_1 ∈ univ.erase i, (2 * I (zf Ψ x i x_1 * (ev2 i x_1 ⋯ * Ψ)) + ∑ x_2 ∈ univ.erase i, I (zf Ψ x i x_1 * (zf Ψ x i x_2 * ev2 x_2 x_1 ⋯)))
      refine sub_le_sub_left ?_ _; rw [sum_comm]; refine sum_le_sum fun j a => sum_le_sum fun c b => add_le_add le_rfl ?_
      --> j : Fin N;  a : j ∈ univ.erase i;  c : ℕ;  b : c ∈ range 2
      --> ⊢ ∑ x ∈ univ.erase i, I (zf Ψ c i j * (zf Ψ c i x * ev2 x j ⋯)) ≤ cost c * I (zf Ψ c i j * zf Ψ c i j)
      exact (sum_le_sum fun k l => cross F (mem_range.1 b) A (ne_of_mem_erase a).symm (ne_of_mem_erase l).symm).trans_eq (by rw [sum_ite_eq',if_pos a])
    --> x : Cf N;  m : Sm (sl1 Ψ x i)
    --> ⊢ ((l2 nM daa fun p q => ((an i) (vb p)) Ψ * ((an i) (vb q)) Ψ) - 2.35 • (Av i) (Ψ * Ψ) - ∑ c ∈ range 2, ∑ j ∈ univ.erase i, (2 • (zf Ψ c i j * (Av i) (ev2 i j ⋯ * Ψ)) + ∑ k ∈ univ.erase i, zf Ψ c i j * (zf Ψ c i k * ev2 k j ⋯))) x ≤ hh (sl1 Ψ x i)
    have t := one' F m (univ.erase i) x fun c j => zf Ψ c i j x/om (x j)
    --> t : (bil nM nM daa (fun p => S (vv p) (sl1 Ψ x i)) fun p => S (vv p) (sl1 Ψ x i)) ≤ hh (sl1 Ψ x i) + 2.35 * S (sl1 Ψ x i) (sl1 Ψ x i) + ∑ c ∈ range 2, ∑ j ∈ univ.erase i, (zf Ψ c i j) x / om (x j) * (2 * S (sl (Rq c) (x j)) (sl1 Ψ x i) + ∑ k ∈ univ.erase i, (zf Ψ c i k) x / om (x k) * ka c (x k, x j))
    have a (p) : S (vv p) (sl1 Ψ x i) = an i (vb p) Ψ x := by rw [an_def,Av_ap,S]; icg y; have := omp y; simp [vb,sl1,wom]; /-> y : Space;  this : 0 < om y  ⊢ vv p y * (om y * Ψ (update x i y)) = om y ^ 2 * (vv p y * (om y)⁻¹ * Ψ (update x i y)) -/ field_simp
    have b : S (sl1 Ψ x i) (sl1 Ψ x i) = Av i (Ψ*Ψ) x := by rw [Av_ap,S]; icg y; simp [sl1,wom]; /-> y : Space  ⊢ om y * Ψ (update x i y) * (om y * Ψ (update x i y)) = om y ^ 2 * (Ψ (update x i y) * Ψ (update x i y)) -/ ring
    simp only [l2,BoundedContinuousFunction.sub_apply,BoundedContinuousFunction.add_apply,BoundedContinuousFunction.mul_apply,BoundedContinuousFunction.sum_apply,rsm,sub_le_iff_le_add]
    --> ⊢ ∑ x_1 ∈ range nM, ∑ x_2 ∈ range nM, daa x_1 x_2 * ((((an i) (vb x_1)) Ψ) x * (((an i) (vb x_2)) Ψ) x) ≤ hh (sl1 Ψ x i) + ∑ x_1 ∈ range 2, ∑ x_2 ∈ univ.erase i, (2 * ((zf Ψ x_1 i x_2) x * ((Av i) (ev2 i x_2 ⋯ * Ψ)) x) + ∑ x_3 ∈ univ.erase i, (zf Ψ x_1 i x_2) x * ((zf Ψ x_1 i x_3) x * (ev2 x_3 x_2 ⋯) x)) + 2.35 * ((Av i) (Ψ * Ψ)) x
    refine le_of_eq_of_le (by simp only [bil,a]; scr) (t.trans_eq ?_); rw [b,add_right_comm]; congr 2; scg c hc; scg j hj
    --> c : ℕ;  hc : c ∈ range 2;  j : Fin N;  hj : j ∈ univ.erase i
    --> ⊢ (zf Ψ c i j) x / om (x j) * (2 * S (sl (Rq c) (x j)) (sl1 Ψ x i) + ∑ k ∈ univ.erase i, (zf Ψ c i k) x / om (x k) * ka c (x k, x j)) = 2 * ((zf Ψ c i j) x * ((Av i) (ev2 i j ⋯ * Ψ)) x) + ∑ x_1 ∈ univ.erase i, (zf Ψ c i j) x * ((zf Ψ c i x_1) x * (ev2 x_1 j ⋯) x)
    rw [mul_add,mul_sum]; congr 1
    --> ⊢ (zf Ψ c i j) x / om (x j) * (2 * S (sl (Rq c) (x j)) (sl1 Ψ x i)) = …
    · simp only [S,Av_ap,← integral_const_mul]; icg y; have := omp y; simp [sl,sl1,ev2_ap,wom,ne_of_mem_erase hj]; /-> y : Space;  this : 0 < om y  ⊢ (zf Ψ c i j) x / om (x j) * (2 * (Rq c (y, x j) * (om y * Ψ (update x i y)))) = 2 * ((zf Ψ c i j) x * (om y ^ 2 * (Rq c (y, x j) * (om y)⁻¹ * (om (x j))⁻¹ * Ψ (update x i y)))) -/ field_simp
    --> ⊢ ∑ i_1 ∈ univ.erase i, (zf Ψ c i j) x / om (x j) * ((zf Ψ c i i_1) x / om (x i_1) * ka c (x i_1, x j)) = …
    simp only [ev2_ap]; /-> ⊢ … = ∑ x_1 ∈ univ.erase i, (zf Ψ c i j) x * ((zf Ψ c i x_1) x * (ka c (x x_1, x j) * (om (x x_1))⁻¹ * (om (x j))⁻¹)) -/ scr
  have h2 (i j) (n : i ≠ j) : s4 nM (fun p q r s => We (p*nM+q) (r*nM+s)*da vb Ψ i j p q r s)+(X i j+X j i) ≤ H2 i j ψ ψ := by
    refine le_of_eq_of_le ?_ (low2 s e n (∑ p ∈ range nM, ∑ q ∈ range nM, l2 nM (fun r s => We (p*nM+q) (r*nM+s)) (fun r s => an i (vb p) (an j (vb q) Ψ)*an i (vb r) (an j (vb s) Ψ))+∑ c ∈ range 2, (2:ℝ)•(zf Ψ c i j*Av i (Av j (ev2 i j (RqD c)*Ψ))+zf Ψ c i j*Av i (Av j (ev2 i j (RqD c).sw*Ψ))+cost c•(zf Ψ c i j*zf Ψ c i j))) fun x m => le_of_eq_of_le ?_ (pair F m))
    --> ⊢ … = I ((∑ p ∈ range nM, ∑ q ∈ range nM, l2 nM (fun r s => We (p * nM + q) (r * nM + s)) fun r s => ((an i) (vb p)) (((an j) (vb q)) Ψ) * ((an i) (vb r)) (((an j) (vb s)) Ψ)) + ∑ c ∈ range 2, 2 • (zf Ψ c i j * (Av i) ((Av j) (ev2 i j ⋯ * Ψ)) + zf Ψ c i j * (Av i) ((Av j) (ev2 i j ⋯ * Ψ)) + cost c • (zf Ψ c i j * zf Ψ c i j)))
    · have a (c) : ev2 i j (RqD c).sw = ev2 j i (RqD c) := by ext; simp only [ev2_ap]; /-> x✝ : Fin N → Space  ⊢ Rq c (x✝ j, x✝ i) * (om (x✝ i))⁻¹ * (om (x✝ j))⁻¹ = Rq c (x✝ j, x✝ i) * (om (x✝ j))⁻¹ * (om (x✝ i))⁻¹ -/ ring
      simp only [l2,map_sum,map_add,map_smul,smul_eq_mul,← (zf_i _).I,← (zf_j n _).I,a,X,← zf_s n]; congr 1; rw [← sum_add_distrib]; /-> ⊢ ∑ x ∈ range 2, (2 * I (zf Ψ x i j * (ev2 i j ⋯ * Ψ)) + cost x * I (zf Ψ x i j * zf Ψ x i j) + (2 * I (zf Ψ x i j * (ev2 j i ⋯ * Ψ)) + cost x * I (zf Ψ x i j * zf Ψ x i j))) = ∑ x ∈ range 2, 2 * (I (zf Ψ x i j * (ev2 i j ⋯ * Ψ)) + I (zf Ψ x i j * (ev2 j i ⋯ * Ψ)) + cost x * I (zf Ψ x i j * zf Ψ x i j)) -/ scr
    --> x : Cf N;  m : Dec (sl2 Ψ x i j)  ⊢ (long)
    have a {f} (d : Dec f) : S f (sl2 Ψ x i j) = Av i (Av j (ev2 i j d*Ψ)) x := by
      rw [S,ip (d.mul m.pol).i]; simp only [Av_ap,← integral_const_mul]; icg y; icg z; have := omp y; have := omp z; simp [sl2,ev2_ap,wom,n]; /-> y z : Space;  this✝ : 0 < om y;  this : 0 < om z  ⊢ f (y, z) * (om y * om z * Ψ (update (update x i y) j z)) = om y ^ 2 * (om z ^ 2 * (f (y, z) * (om y)⁻¹ * (om z)⁻¹ * Ψ (update (update x i y) j z))) -/ field_simp
    have b (p q) : S (v2 p q) (sl2 Ψ x i j) = an i (vb p) (an j (vb q) Ψ) x := by
      rw [a (f := v2 p q) ((vvD p).ten (vvD q)),an_def,an_def,← (Ind.evv n.symm).pull]; congr 3; ext y; change vv p (y i)*vv q (y j)*(om (y i))⁻¹*(om (y j))⁻¹*Ψ y = _; simp [vb]; /-> y : Fin N → Space  ⊢ vv p (y i) * vv q (y j) * (om (y i))⁻¹ * (om (y j))⁻¹ * Ψ y = vv p (y i) * (om (y i))⁻¹ * (vv q (y j) * (om (y j))⁻¹ * Ψ y) -/ ring
    simp only [b,a (RqD _),a (RqD _).sw,zf,l2,q4,s4,s2,BoundedContinuousFunction.add_apply,BoundedContinuousFunction.mul_apply,BoundedContinuousFunction.sum_apply,rsm]; congr 1; /-> ⊢ ∑ x_1 ∈ range nM, ∑ x_2 ∈ range nM, ∑ x_3 ∈ range nM, ∑ x_4 ∈ range nM, We (x_1 * nM + x_2) (x_3 * nM + x_4) * ((((an i) (vb x_1)) (((an j) (vb x_2)) Ψ)) x * (((an i) (vb x_3)) (((an j) (vb x_4)) Ψ)) x) = ∑ x_1 ∈ range nM, ∑ q ∈ range nM, ∑ x_2 ∈ range nM, ∑ x_3 ∈ range nM, (((an i) (vb x_1)) (((an j) (vb q)) Ψ)) x * (((an i) (vb x_2)) (((an j) (vb x_3)) Ψ)) x * We (x_1 * nM + q) (x_2 * nM + x_3) -/ scr
  have a := sum_le_sum fun i (_ : i ∈ univ) => h1 i; have b := so_le h2
  --> a : ∑ i, ((s2 nM fun p q => daa p q * ga vb Ψ i p q) - 2.35 - ∑ j ∈ univ.erase i, X i j) ≤ ∑ i, H1 i ψ ψ
  --> b : (so fun i j => (s4 nM fun p q r s => We (p * nM + q) (r * nM + s) * da vb Ψ i j p q r s) + (X i j + X j i)) ≤ so fun i j => H2 i j ψ ψ
  rw [so_add,so_add,← so_sw X,so_Iio (f := fun i j => H2 i j ψ ψ) fun i j => by simp only [H2,norm_sub_rev]] at b
  --> b : (so fun i j => s4 nM …) + (so X + so X) ≤ 2 * ∑ i, ∑ j < i, H2 i j ψ ψ
  simp only [sum_sub_distrib,sum_const,card_univ,Fintype.card_fin,nsmul_eq_mul] at a; rw [← so] at a
  --> a : (∑ x, s2 nM fun p q => daa p q * ga vb Ψ x p q) - ↑N * 2.35 - so X ≤ ∑ i, H1 i ψ ψ
  simp only [s2,sum_comm (s := (univ : Finset (Fin N))),← mul_sum] at a
  --> a : ∑ x ∈ range nM, ∑ x_1 ∈ range nM, daa x x_1 * ∑ i, ga vb Ψ i x x_1 - ↑N * 2.35 - so X ≤ ∑ i, H1 i ψ ψ
  simp only [s4,s2,so_sum,so_mul] at b; simp only [s4,s2,Hb,Ga,Da,sum_add_distrib]; linarith
end
section
open Numerics
section
variable {M : ℕ}
lemma s4a (f : T4) : s4 M f = s4 M fun p q r s => f q p r s := by unfold s4 s2; /-> ⊢ ∑ p ∈ range M, ∑ q ∈ range M, (fun p q => ∑ p_1 ∈ range M, ∑ q_1 ∈ range M, f p q p_1 q_1) p q = ∑ p ∈ range M, ∑ q ∈ range M, (fun p q => ∑ p_1 ∈ range M, ∑ q_1 ∈ range M, (fun p q r s => f q p r s) p q p_1 q_1) p q -/ exact sum_comm
lemma s4b (f : T4) : s4 M f = s4 M fun p q r s => f p r q s := by unfold s4 s2; scg p a; /-> p : ℕ;  a : p ∈ range M  ⊢ ∑ q ∈ range M, (fun p q => ∑ p_1 ∈ range M, ∑ q_1 ∈ range M, f p q p_1 q_1) p q = ∑ q ∈ range M, (fun p q => ∑ p_1 ∈ range M, ∑ q_1 ∈ range M, (fun p q r s => f p r q s) p q p_1 q_1) p q -/ exact sum_comm
lemma s4c (f : T4) : s4 M f = s4 M fun p q r s => f p q s r := by unfold s4 s2; scg p a; scg q b; /-> p : ℕ;  a : p ∈ range M;  q : ℕ;  b : q ∈ range M  ⊢ (fun p q => ∑ p_1 ∈ range M, ∑ q_1 ∈ range M, f p q p_1 q_1) p q = (fun p q => ∑ p_1 ∈ range M, ∑ q_1 ∈ range M, (fun p q r s => f p q s r) p q p_1 q_1) p q -/ exact sum_comm
lemma gram4 (K) (g : ℕ → Mt) (A : T4) : ∑ k ∈ range K, q4 M (g k) A = s4 M fun p q r s => (∑ k ∈ range K, g k p q*g k r s)*A p q r s := by
  simp only [q4,s4,s2,sum_mul]; rw [sum_comm]; scg p a; rw [sum_comm]; scg q b; rw [sum_comm]; scg r c; /-> p : ℕ;  a : p ∈ range M;  q : ℕ;  b : q ∈ range M;  r : ℕ;  c : r ∈ range M  ⊢ ∑ x ∈ range K, ∑ x_1 ∈ range M, g x p q * g x r x_1 * A p q r x_1 = ∑ x ∈ range M, ∑ i ∈ range K, g i p q * g i r x * A p q r x -/ rw [sum_comm]
lemma s4_add (f g : T4) : s4 M (fun p q r s => f p q r s+g p q r s) = s4 M f+s4 M g := by simp only [s4,s2,sum_add_distrib]
lemma s4_sub (f g : T4) : s4 M (fun p q r s => f p q r s-g p q r s) = s4 M f-s4 M g := by simp only [s4,s2,sum_sub_distrib]
lemma s4_mul (c : ℝ) (f : T4) : s4 M (fun p q r s => c*f p q r s) = c*s4 M f := by simp only [s4,s2,mul_sum]
variable (G : T4) (γ : Mt)
lemma d34 : s4 M (fun p q r s => G p q r s*(dl r s*γ p q)) = s2 M fun p q => (∑ t ∈ range M, G p q t t)*γ p q := by
  simp only [s4,s2,sum_mul]; scg p a; scg q b; scg r c; /-> p : ℕ;  a : p ∈ range M;  q : ℕ;  b : q ∈ range M;  r : ℕ;  c : r ∈ range M  ⊢ ∑ x ∈ range M, G p q r x * (dl r x * γ p q) = G p q r r * γ p q -/ simp [dl,mem_range.1 c]
lemma d24 : s4 M (fun p q r s => G p q r s*(dl q s*γ p r)) = s2 M fun p q => (∑ t ∈ range M, G p t q t)*γ p q := by rw [s4b,d34]
lemma d14 : s4 M (fun p q r s => G p q r s*(dl p s*γ q r)) = s2 M fun p q => (∑ t ∈ range M, G t p q t)*γ p q := by rw [s4a,d24]
lemma d23 : s4 M (fun p q r s => G p q r s*(dl q r*γ p s)) = s2 M fun p q => (∑ t ∈ range M, G p t t q)*γ p q := by rw [s4c,d24]
lemma d13 : s4 M (fun p q r s => G p q r s*(dl p r*γ q s)) = s2 M fun p q => (∑ t ∈ range M, G t p t q)*γ p q := by rw [s4c,d14]
lemma d0 : s2 M (fun p q => γ p q*dl p q) = ∑ p ∈ range M, γ p p := by unfold s2; scg p a; /-> p : ℕ;  a : p ∈ range M  ⊢ ∑ q ∈ range M, (fun p q => γ p q * dl p q) p q = γ p p -/ simp [dl,mem_range.1 a]
end
lemma sos (F : Facts) {n : ℕ} (hn : n < 3) {γ D} (R : RDM nM (n+4) γ D) :
    elo n ≤ s2 nM (fun p q => daa p q*γ p q)-2.35*(n+4)+s4 nM (fun p q r s => We (p*nM+q) (r*nM+s)*D p q r s)/2 := by
  obtain ⟨f1,f2,f3⟩ := (fact F 18) n hn
  --> f1 : elo n ≤ -2.35 * (↑n + 4) - ∑ p ∈ range nM, ∑ q ∈ range nM, (4 * Gq n p q p q - 2 * Gq n p q q p) - ∑ k ∈ range (rkG n 0), dc n k ^ 2 - 2 * (↑n + 4) * tC n - (↑n + 4) * (↑n + 3) * dq n ^ 2
  --> f2 : psd nM fun i j => XB n i j
  --> f3 : psd nK fun i j => Yp n (i / nM) (i % nM) (j / nM) (j % nM) + Yp n (i % nM) (i / nM) (j % nM) (j / nM)
  have Q := sum_nonneg (s := range (rkQ n)) fun k _ => R.Q (dQ n · · k)
  --> Q : 0 ≤ ∑ i ∈ range (rkQ n), q4 nM (fun x1 x2 => dQ n x1 x2 i) fun p q r s => 4 * (dl p r * dl q s) - 2 * (dl q r * dl p s) + dl p s * γ q r + dl q r * γ p s - 2 * (dl q s * γ p r) - 2 * (dl p r * γ q s) + D p q r s
  have S := sum_nonneg (s := range (rkG n 0)) fun k _ => R.S (fun p q => dG n 0 (gix p q) k) (dc n k)
  --> S : 0 ≤ ∑ i ∈ range (rkG n 0), ((dc n i ^ 2 + 2 * dc n i * s2 nM fun p q => dG n 0 (gix p q) i * γ q p) + q4 nM (fun p q => dG n 0 (gix p q) i) fun p r q s => dl p q * γ r s + D r q p s)
  have T := sum_nonneg (s := range (rkG n 1)) fun k _ => R.T fun p q => dG n 1 (gix p q) k
  --> T : 0 ≤ ∑ i ∈ range (rkG n 1), q4 nM (fun p q => dG n 1 (gix p q) i) fun p r q s => 3 * (dl p q * γ r s) - D r q p s - 2 * D r q s p
  rw [sum_add_distrib,sum_add_distrib] at S; rw [gram4] at Q S T
  --> Q : 0 ≤ s4 nM fun p q r s => (∑ k ∈ range (rkQ n), dQ n p q k * dQ n r s k) * (… + D p q r s)
  --> S : 0 ≤ (∑ x ∈ range (rkG n 0), dc n x ^ 2 + ∑ x ∈ range (rkG n 0), 2 * dc n x * s2 nM fun p q => dG n 0 (gix p q) x * γ q p) + s4 nM fun p q r s => (∑ k ∈ range (rkG n 0), dG n 0 (gix p q) k * dG n 0 (gix r s) k) * (dl p r * γ q s + D q r p s)
  --> T : 0 ≤ s4 nM fun p q r s => (∑ k ∈ range (rkG n 1), dG n 1 (gix p q) k * dG n 1 (gix r s) k) * (3 * (dl p r * γ q s) - D q r p s - 2 * D q r s p)
  simp only [← Gq.eq_1,← Gr.eq_1,← Gg.eq_1] at Q S T
  --> Q : 0 ≤ s4 nM fun p q r s => Gq n p q r s * …
  --> S : 0 ≤ … + s4 nM fun p q r s => Gg n 0 p q r s * (dl p r * γ q s + D q r p s)
  --> T : 0 ≤ s4 nM fun p q r s => Gg n 1 p q r s * (3 * (dl p r * γ q s) - D q r p s - 2 * D q r s p)
  simp only [mul_add,mul_sub,mul_left_comm _ (2:ℝ),mul_left_comm _ (3:ℝ),mul_left_comm _ (4:ℝ),s4_add,s4_sub,s4_mul] at Q S T
  --> Q : 0 ≤ ((((((4 * s4 nM fun p q r s => Gq n p q r s * (dl p r * dl q s)) - 2 * s4 nM fun p q r s => Gq n p q r s * (dl q r * dl p s)) + s4 nM fun p q r s => Gq n p q r s * (dl p s * γ q r)) + s4 nM fun p q r s => Gq n p q r s * (dl q r * γ p s)) - 2 * s4 nM fun p q r s => Gq n p q r s * (dl q s * γ p r)) - 2 * s4 nM fun p q r s => Gq n p q r s * (dl p r * γ q s)) + s4 nM fun p q r s => Gq n p q r s * D p q r s
  --> S : 0 ≤ … + ((s4 nM fun p q r s => Gg n 0 p q r s * (dl p r * γ q s)) + s4 nM fun p q r s => Gg n 0 p q r s * D q r p s)
  --> T : 0 ≤ ((3 * s4 nM fun p q r s => Gg n 1 p q r s * (dl p r * γ q s)) - s4 nM fun p q r s => Gg n 1 p q r s * D q r p s) - 2 * s4 nM fun p q r s => Gg n 1 p q r s * D q r s p
  simp only [d13,d14,d23,d24,d0] at Q S T; rw [sum_comm] at Q
  --> Q : 0 ≤ ((((4 * ∑ y ∈ range nM, ∑ x ∈ range nM, Gq n y x y x - 2 * ∑ p ∈ range nM, ∑ t ∈ range nM, Gq n p t t p + s2 nM fun p q => (∑ t ∈ range nM, Gq n t p q t) * γ p q) + s2 nM fun p q => (∑ t ∈ range nM, Gq n p t t q) * γ p q) - 2 * s2 nM fun p q => (∑ t ∈ range nM, Gq n p t q t) * γ p q) - 2 * s2 nM fun p q => (∑ t ∈ range nM, Gq n t p t q) * γ p q) + …
  --> S : 0 ≤ … + ((s2 nM fun p q => (∑ t ∈ range nM, Gg n 0 t p t q) * γ p q) + …)
  --> T : 0 ≤ ((3 * s2 nM fun p q => (∑ t ∈ range nM, Gg n 1 t p t q) * γ p q) - …) - …
  rw [s4a,s4b] at S T; nth_rw 2 [s4a] at T; nth_rw 2 [s4b] at T; nth_rw 2 [s4c] at T
  --> S : 0 ≤ … + (… + s4 nM fun p q r s => Gg n 0 r p q s * D p q r s)
  --> T : 0 ≤ (… - s4 nM fun p q r s => Gg n 1 r p q s * D p q r s) - 2 * s4 nM fun p q r s => Gg n 1 s p q r * D p q r s
  have c : ∑ k ∈ range (rkG n 0), 2*dc n k*s2 nM (fun p q => dG n 0 (gix p q) k*γ q p) = 2*s2 nM fun p q => (∑ k ∈ range (rkG n 0), dc n k*dG n 0 (gix q p) k)*γ p q := by
    simp only [s2,mul_sum,sum_mul]; rw [sum_comm_cycle]; scg p a; rw [sum_comm]; /-> p : ℕ;  a : p ∈ range nM  ⊢ ∑ y ∈ range nM, ∑ x ∈ range (rkG n 0), 2 * dc n x * (dG n 0 (gix y p) x * γ p y) = ∑ x ∈ range nM, ∑ i ∈ range (rkG n 0), 2 * (dc n i * dG n 0 (gix x p) i * γ p x) -/ scr
  rw [c] at S
  --> S : 0 ≤ (∑ x ∈ range (rkG n 0), dc n x ^ 2 + 2 * s2 nM fun p q => (∑ k ∈ range (rkG n 0), dc n k * dG n 0 (gix q p) k) * γ p q) + …
  have B := R.B _ f2
  --> B : 0 ≤ s2 nM fun p r => XB n p r * ((↑n + 4 - 1) * γ p r - ∑ q ∈ range nM, D p q r q)
  have C : 0 ≤ s2 nM fun p r => XC n p r*(2*(n+4-∑ q ∈ range nM, γ q q)*dl p r-((n+4-1)*γ p r-∑ q ∈ range nM, D p q r q)) := by
    refine (sum_nonneg (s := range nM) fun k _ => R.C (dC n · k)).trans_eq ?_
    --> ⊢ (∑ i ∈ range nM, bil nM nM (fun p r => … - …) (fun x => dC n x i) fun x => dC n x i) = s2 nM fun p r => XC n p r * (2 * (↑n + 4 - ∑ q ∈ range nM, γ q q) * dl p r - ((↑n + 4 - 1) * γ p r - ∑ q ∈ range nM, D p q r q))
    simp only [s2,bil,XC,sum_mul]; rw [sum_comm]; scg p a; rw [sum_comm]; /-> p : ℕ;  a : p ∈ range nM  ⊢ ∑ y ∈ range nM, ∑ x ∈ range nM, dC n p x * (… * dl p y - ((↑n + 4 - 1) * γ p y - ∑ q ∈ range nM, D p q y q)) * dC n y x = ∑ q ∈ range nM, ∑ i ∈ range nM, dC n p i * dC n q i * (… * dl p q - ((↑n + 4 - 1) * γ p q - ∑ q_1 ∈ range nM, D p q_1 q q_1)) -/ scr
  have q := mul_nonneg (sq_nonneg (dq n)) R.q
  --> q : 0 ≤ dq n ^ 2 * ((↑n + 4) * (↑n + 4 - 1) - 2 * (↑n + 4 - 1) * ∑ q ∈ range nM, γ q q + s2 nM fun p q => D p q p q)
  have P := R.P (fun p q r s => Yp n p q r s+Yp n q p s r) fun g => (f3 fun k => g (k/nM) (k%nM)).trans_eq (by
    --> g : Mt
    --> ⊢ ∑ i ∈ range nK, ∑ j ∈ range nK, g (i / nM) (i % nM) * (fun i j => Yp n (i / nM) (i % nM) (j / nM) (j % nM) + Yp n (i % nM) (i / nM) (j % nM) (j / nM)) i j * g (j / nM) (j % nM) = q4 nM g fun p q r s => Yp n p q r s + Yp n q p s r
    simp only [nK,sK,q4,s4,s2]; scg p a; scg q b; scg r c; scg s e; simp only [kdiv b,kmod b,kdiv e,kmod e]; /-> p : ℕ;  a : p ∈ range nM;  q : ℕ;  b : q ∈ range nM;  r : ℕ;  c : r ∈ range nM;  s : ℕ;  e : s ∈ range nM  ⊢ g p q * (Yp n p q r s + Yp n q p s r) * g r s = g p q * g r s * (Yp n p q r s + Yp n q p s r) -/ ring)
  --> P : 0 ≤ s4 nM fun p q r s => (Yp n p q r s + Yp n q p s r) * D p q r s
  have p1 : s4 nM (fun p q r s => Yp n q p s r*D p q r s) = s4 nM fun p q r s => Yp n p q r s*D p q r s := by
    rw [s4a,s4c]; congr 1; ext p q r s; /-> p q r s : ℕ  ⊢ Yp n p q r s * D q p s r = Yp n p q r s * D p q r s -/ rw [R.sy]
  simp only [add_mul,s4_add,p1] at P
  --> P : 0 ≤ (s4 nM fun p q r s => Yp n p q r s * D p q r s) + s4 nM fun p q r s => Yp n p q r s * D p q r s
  have p2 (p q r s) : Yp n p q r s*D p q r s = 2⁻¹*(We (p*nM+q) (r*nM+s)*D p q r s)-Gq n p q r s*D p q r s-Gg n 0 r p q s*D p q r s+Gg n 1 r p q s*D p q r s+2*(Gg n 1 s p q r*D p q r s)+D p q r s*(dl q s*XB n p r)-D p q r s*(dl q s*XC n p r)-dq n^2*(D p q r s*(dl q s*dl p r)) := by rw [Yp,ndle]; /-> ⊢ (We (p * nM + q) (r * nM + s) / 2 - Gq n p q r s - Gg n 0 r p q s + Gg n 1 r p q s + 2 * Gg n 1 s p q r + dl q s * (XB n p r - XC n p r - dq n ^ 2 * dl p r)) * D p q r s = … -/ ring
  simp only [p2,s4_add,s4_sub,s4_mul] at P; simp only [d24,d0] at P
  have x (p q) : daa p q*γ p q = (n+4-1)*(XB n p q*γ p q)-(n+4-1)*(XC n p q*γ p q)+(∑ t ∈ range nM, Gq n t p q t)*γ p q+(∑ t ∈ range nM, Gq n p t t q)*γ p q-2*((∑ t ∈ range nM, Gq n p t q t)*γ p q)-2*((∑ t ∈ range nM, Gq n t p t q)*γ p q)+(∑ t ∈ range nM, Gg n 0 t p t q)*γ p q+3*((∑ t ∈ range nM, Gg n 1 t p t q)*γ p q)+2*((∑ k ∈ range (rkG n 0), dc n k*dG n 0 (gix q p) k)*γ p q)-(2*tC n+2*(n+3)*dq n^2)*(γ p q*dl p q) := by
    simp only [XB,ndle,sum_add_distrib,sum_sub_distrib,← mul_sum]; field_simp; ring
  have sa (f g : Mt) : s2 nM (fun p q => f p q+g p q) = s2 nM f+s2 nM g := by simp only [s2,sum_add_distrib]
  have ss (f g : Mt) : s2 nM (fun p q => f p q-g p q) = s2 nM f-s2 nM g := by simp only [s2,sum_sub_distrib]
  have sm (c : ℝ) (f : Mt) : s2 nM (fun p q => c*f p q) = c*s2 nM f := by simp only [s2,mul_sum]
  have tb' (X : Mt) (p r) : X p r*((n+4-1)*γ p r-∑ q ∈ range nM, D p q r q) = (n+4-1)*(X p r*γ p r)-(∑ q ∈ range nM, D p q r q)*X p r := by ring
  simp only [mul_sub (XC _ _ _) (2*_*_),mul_left_comm (XC _ _ _) (2*_),tb',ss,sm,d0] at B C
  --> B : 0 ≤ ((↑n + 4 - 1) * s2 nM fun p q => XB n p q * γ p q) - s2 nM fun p q => (∑ q_1 ∈ range nM, D p q_1 q q_1) * XB n p q
  --> C : 0 ≤ … * ∑ p ∈ range nM, XC n p p - (((↑n + 4 - 1) * s2 nM fun p q => XC n p q * γ p q) - s2 nM fun p q => (∑ q_1 ∈ range nM, D p q_1 q q_1) * XC n p q)
  simp only [x,sa,ss,sm,d0]; simp only [sum_sub_distrib,← mul_sum] at f1
  --> f1 : elo n ≤ -2.35 * (↑n + 4) - (4 * ∑ i ∈ range nM, ∑ i_1 ∈ range nM, Gq n i i_1 i i_1 - 2 * ∑ i ∈ range nM, ∑ i_1 ∈ range nM, Gq n i i_1 i_1 i) - ∑ k ∈ range (rkG n 0), dc n k ^ 2 - 2 * (↑n + 4) * tC n - (↑n + 4) * (↑n + 3) * dq n ^ 2
  --> ⊢ (long)
  simp only [s2,tC] at *; linear_combination f1+Q+S+T+B+C+q+P/2
end
section
open Numerics
lemma both (F : Facts) (n) (hn : n < 3) : elo n+nuclearRepulsion nuclei ≤ (molecule (n+4) (nup n) nuclei).groundEnergy ∧ (molecule (n+4) (nup n) nuclei).groundEnergy ≤ eup n+nuclearRepulsion nuclei := by
  obtain ⟨ψ,a,b⟩ := upperB F hn
  --> ψ : (Fin (n + 4) → Space) → ℝ;  a : (molecule (n + 4) (nup n) nuclei).IsState ψ
  --> b : (molecule (n + 4) (nup n) nuclei).energy ψ ≤ eup n + nuclearRepulsion nuclei
  have l : elo n+nuclearRepulsion nuclei ∈ lowerBounds ((molecule (n+4) (nup n) nuclei).energy '' {ψ | (molecule (n+4) (nup n) nuclei).IsState ψ}) := by
    rintro _ ⟨f,h,rfl⟩; obtain ⟨γ,D,R,e⟩ := many F h; push_cast at R e
    --> f : (Fin (n + 4) → Space) → ℝ;  h : f ∈ {ψ | (molecule (n + 4) (nup n) nuclei).IsState ψ};  γ : Mt
    --> D : T4;  R : RDM nM (↑n + 4) γ D
    --> e : (s2 nM fun p q => daa p q * γ p q) - 2.35 * (↑n + 4) + (s4 nM fun p q r s => We (p * nM + q) (r * nM + s) * D p q r s) / 2 ≤ Hb 0 f f
    --> ⊢ elo n + nuclearRepulsion nuclei ≤ (molecule (n + 4) (nup n) nuclei).energy f
    rw [(Sn.cs h.1 h.2.1).en h.2.2.2 _ 0]; /-> ⊢ elo n + nuclearRepulsion nuclei ≤ Hb 0 f f + 0 + nuclearRepulsion nuclei -/ linarith [sos F hn R]
  exact ⟨le_csInf ⟨_,ψ,a,rfl⟩ l,(csInf_le ⟨_,l⟩ ⟨ψ,a,rfl⟩).trans b⟩
lemma gap (F : Facts) : elo 0+elo 2-2*eup 1 ≤ quantity ∧ quantity ≤ eup 0+eup 2-2*elo 1 := by
  have a := both F 0 (by simp); have b := both F 1 (by simp); have c := both F 2 (by simp)
  --> a : elo 0 + nuclearRepulsion nuclei ≤ (molecule (0 + 4) (nup 0) nuclei).groundEnergy ∧ (molecule (0 + 4) (nup 0) nuclei).groundEnergy ≤ eup 0 + nuclearRepulsion nuclei
  --> b : elo 1 + nuclearRepulsion nuclei ≤ (molecule (1 + 4) (nup 1) nuclei).groundEnergy ∧ (molecule (1 + 4) (nup 1) nuclei).groundEnergy ≤ eup 1 + nuclearRepulsion nuclei
  --> c : elo 2 + nuclearRepulsion nuclei ≤ (molecule (2 + 4) (nup 2) nuclei).groundEnergy ∧ (molecule (2 + 4) (nup 2) nuclei).groundEnergy ≤ eup 2 + nuclearRepulsion nuclei
  have e : quantity = (molecule (0+4) (nup 0) nuclei).groundEnergy+(molecule (2+4) (nup 2) nuclei).groundEnergy-2*(molecule (1+4) (nup 1) nuclei).groundEnergy := rfl
  constructor <;> linarith [a.1,a.2,b.1,b.2,c.1,c.2]
end
end Z
theorem main : Facts → Claim (0.398236) ∧ ¬Claim (0.571202) := by
  intro F
  --> F : Facts
  have h := Z.gap F
  --> h : Numerics.elo 0 + Numerics.elo 2 - 2 * Numerics.eup 1 ≤ quantity ∧ quantity ≤ Numerics.eup 0 + Numerics.eup 2 - 2 * Numerics.elo 1
  have k := fact F 19
  --> k : 0.398236 ≤ Numerics.elo 0 + Numerics.elo 2 - 2 * Numerics.eup 1 ∧ Numerics.eup 0 + Numerics.eup 2 - 2 * Numerics.elo 1 < 0.571202
  exact ⟨k.1.trans h.1, not_le.2 (h.2.trans_lt k.2)⟩
```
